# Response to a local potential of BeH₂: bounds proved in Lean

## Problem

I want rigorous lower and upper bounds on the static response of beryllium hydride (BeH₂) to a weak Gaussian potential, in inverse hartree. It is 2 Σₙ ⟨n|V|0⟩² / (Eₙ − E₀), where V is the sum over the electrons of exp(−0.1 r²), and r is the distance in bohr from the nucleus at (0, 0, -2.507). The sum runs over all the excited states and the continuum. The Hamiltonian is the nonrelativistic Coulomb one, with fixed point nuclei. The Lean file below gives their positions in bohr.

## Result

The exact value is between 0 and 3.5201.

## The claim in Lean 4

```lean
import Mathlib

open MeasureTheory

abbrev Space := EuclideanSpace ℝ (Fin 3)

/-- `N` quantum particles: their masses, their potential energy, and a condition on their wave function. -/
structure Particles (N : ℕ) where
  mass : Fin N → ℝ
  potential : (Fin N → Space) → ℝ
  Allowed : ((Fin N → Space) → ℝ) → Prop

def Particles.IsState {N : ℕ} (S : Particles N) (ψ : (Fin N → Space) → ℝ) : Prop :=
  ContDiff ℝ (⊤ : ℕ∞) ψ ∧ HasCompactSupport ψ ∧ S.Allowed ψ ∧ ∫ x, ψ x ^ 2 = 1

noncomputable def kinetic {N : ℕ} (mass : Fin N → ℝ) (ψ : (Fin N → Space) → ℝ)
    (x : Fin N → Space) : ℝ :=
  ∑ i, ∑ k, fderiv ℝ ψ x (Pi.single i (EuclideanSpace.single k 1)) ^ 2 / (2 * mass i)

noncomputable def Particles.energy {N : ℕ} (S : Particles N) (ψ : (Fin N → Space) → ℝ) : ℝ :=
  ∫ x, (kinetic S.mass ψ x + S.potential x * ψ x ^ 2)

noncomputable def Particles.groundEnergy {N : ℕ} (S : Particles N) : ℝ :=
  sInf (S.energy '' {ψ | S.IsState ψ})

/-- The Pauli principle for electrons, of which the first `up` have spin up and the rest spin down. -/
def Pauli {N : ℕ} (up : ℕ) (ψ : (Fin N → Space) → ℝ) : Prop :=
  ∀ i j : Fin N, i ≠ j → (i.val < up ↔ j.val < up) → ∀ x, ψ (x ∘ Equiv.swap i j) = -ψ x

/-- The Coulomb energy of electrons at `x`, among nuclei given as (charge, position). -/
noncomputable def coulomb {N : ℕ} (nuclei : List (ℝ × Space)) (x : Fin N → Space) : ℝ :=
  ∑ i, ((∑ j ∈ Finset.Iio i, 1 / ‖x i - x j‖) - (nuclei.map fun n => n.1 / ‖x i - n.2‖).sum)

/-- The Coulomb repulsion of the nuclei, with each pair counted once. -/
noncomputable def nuclearRepulsion : List (ℝ × Space) → ℝ
  | [] => 0
  | n :: rest => (rest.map fun m => n.1 * m.1 / ‖n.2 - m.2‖).sum + nuclearRepulsion rest

/-- `N` electrons, `up` of them with spin up, among fixed nuclei. -/
noncomputable def molecule (N up : ℕ) (nuclei : List (ℝ × Space)) : Particles N where
  mass _ := 1
  potential x := coulomb nuclei x + nuclearRepulsion nuclei
  Allowed := Pauli up

/-- The same particles, with a further condition on their wave function. -/
def Particles.restrict {N : ℕ} (S : Particles N) (P : ((Fin N → Space) → ℝ) → Prop) : Particles N :=
  { S with Allowed := fun ψ => S.Allowed ψ ∧ P ψ }

/-- The same particles, with `V` added to their potential energy. -/
def Particles.perturb {N : ℕ} (S : Particles N) (V : (Fin N → Space) → ℝ) : Particles N :=
  { S with potential := fun x => S.potential x + V x }

/-- The energy levels, by the min-max principle. They are counted from 0, with multiplicity. -/
noncomputable def Particles.level {N : ℕ} (S : Particles N) (k : ℕ) : ℝ :=
  sInf {E | ∃ ψ : Fin (k + 1) → (Fin N → Space) → ℝ, ∀ c : Fin (k + 1) → ℝ, ∑ a, c a ^ 2 = 1 →
    S.IsState (∑ a, c a • ψ a) ∧ S.energy (∑ a, c a • ψ a) ≤ E}

noncomputable def mean {N : ℕ} (f ψ : (Fin N → Space) → ℝ) : ℝ :=
  ∫ x, f x * ψ x ^ 2

/-- The value of `A` in the ground state, or its least value if there are several: the lower limit of
`A ψ` as the energy of `ψ` tends to the lowest. -/
noncomputable def Particles.groundValue {N : ℕ} (S : Particles N) (A : ((Fin N → Space) → ℝ) → ℝ) : ℝ :=
  sSup {a | ∃ ε > 0, ∀ ψ, S.IsState ψ → S.energy ψ ≤ S.groundEnergy + ε → a ≤ A ψ}

/-- The squared overlap of `g` with the ground state. -/
noncomputable def Particles.groundWeight {N : ℕ} (S : Particles N) (g : (Fin N → Space) → ℝ) : ℝ :=
  S.groundValue fun ψ => (∫ x, g x * ψ x) ^ 2

/-- The sum of `⟨n|f|0⟩² / (Eₙ - E₀ + s)` over the excited states and the continuum, by its variational
principle, for a unique ground state and positive denominators. -/
noncomputable def Particles.sumOverStates {N : ℕ} (S : Particles N) (f : (Fin N → Space) → ℝ)
    (s : ℝ) : ℝ :=
  sSup ((fun φ => S.groundWeight (f * φ) / (S.energy φ - S.groundEnergy + s)) ''
    {φ | S.IsState φ ∧ S.groundWeight φ = 0})

noncomputable def nuclei : List (ℝ × Space) :=
  [(1, !₂[0, 0, -2.507]), (4, !₂[0, 0, 0]), (1, !₂[0, 0, 2.507])]

noncomputable def probe (x : Fin 6 → Space) : ℝ :=
  ∑ i, Real.exp (-0.1 * ‖x i - !₂[0, 0, -2.507]‖ ^ 2)

noncomputable def quantity : ℝ :=
  2 * (molecule 6 3 nuclei).sumOverStates probe 0

def Claim (bound : ℝ) : Prop :=
  bound ≤ quantity
```

## Numerical facts

These assertions were checked in ball arithmetic. The proof assumes them, as the proposition `Facts` about exact real numbers, with their definitions in the namespace `Numerics`. A body of `...` stands for an array in the certificate.

```python
# Left out here: 130 repetitive lines, which define qm_gauss_derivative, qm_gauss_coefficient, qm_boys_down, qm_hermite_coulomb, qm_expansion, qm_product, qm_overlap, qm_slopes, qm_triple, qm_cell, qm_below_gaussian, qm_below_shell and more.

def mo(u: Nat) -> Nat:
    return (u + 1) // 2
def xmom(m: Nat, k: Nat, a: Real) -> Real:
    return (pi if m == 0 else pi / 2) * factorial(m + k) / a ** (m + k + 1)
def dmu(u: Nat, v: Nat, t: Nat) -> Nat:
    return 0 if (mo(u) + mo(v) if t == 1 else (mo(u) - mo(v)) + (mo(v) - mo(u))) == 0 else 2 * (mo(u) + mo(v) if t == 1 else (mo(u) - mo(v)) + (mo(v) - mo(u))) - (1 if (u - 1) % 2 == (v - 1) % 2 else 0)
def dcf(u: Nat, v: Nat, t: Nat) -> Real:
    return (-0.5 if t == 1 and (u - 1) % 2 == 1 else 0.5) if (u - 1) % 2 == (v - 1) % 2 else 0.5 if t == 1 else 0 if mo(u) == mo(v) else 0.5 if (1 if u > v else 0) == (u - 1) % 2 else -0.5
def xy2(m: Nat, k: Nat, l: Nat, a: Real, b: Real, g: Real) -> Real:
    s = b + g
    t = g / s
    return sum(choose(m + l, j) * choose(l, j) * (pi * factorial(j) / s ** (j + 1)) * t ** (m + 2 * (l - j)) * xmom(m, k + (l - j), a + b * t) for j in range(l + 1))
def zz2(a: Real, b: Real, d: Real, g: Real) -> Real:
    e = a * b + (a + b) * g
    return pi / sqrt(e) * exp(-(a * b * g / e * (d * d)))
def zpo(u: Real, v: Real, uu: Real, vv: Real, h: Real, a: Real, b: Real) -> Real:
    return u * uu + u * vv * (b * b + h) + v * uu * (a * a + h) + v * vv * (a * a * b * b + h * (a * a + b * b + 4 * a * b) + 3 * h * h)
def zat(u: Real, v: Real, p: Real, c: Real, uu: Real, vv: Real, q: Real, d: Real) -> Real:
    s = p + q
    e = d - c
    a = q * e / s
    return sqrt(pi / s) * exp(-(p * a * e)) * (u * uu if v == 0 and vv == 0 else zpo(u, v, uu, vv, 1 / (2 * s), a, a - e))

def dea(i: Nat) -> Real: ...
def deb(i: Nat) -> Real: ...
def dec(i: Nat) -> Real: ...
def lia(m: Nat, i: Nat) -> Nat: ...
def liz(m: Nat, i: Nat) -> Nat: ...
def lnp(m: Nat) -> Nat: ...
def nlo(m: Nat) -> Nat: ...
def lraw(m: Nat, k: Nat, i: Nat) -> Real: ...
def NO() -> Nat: ...
def omu(p: Nat) -> Nat: ...
def opl(p: Nat) -> Nat: ...
def oof(u: Nat) -> Nat: ...
def nuc(c: Nat) -> Real:
    return 0 if c == 0 else 2.507 if c == 1 else -2.507
def ea(i: Nat) -> Real:
    return dea(i) if 0 < dea(i) else 1
def zb(z: Nat) -> Real:
    return deb(z % 400) if 0 < deb(z % 400) else 1
def zc(z: Nat) -> Real:
    return dec(z % 400) + nuc(z // 400)
def pov(m: Nat, g: Real, e: Real, a: Nat, z: Nat, b: Nat, y: Nat) -> Real:
    return xmom(m, 0, ea(a) + g + ea(b)) * zat(exp(-(zb(z) * g / (zb(z) + g)) * (zc(z) - e) ** 2), 0, zb(z) + g, (zb(z) * zc(z) + g * e) / (zb(z) + g), 1, 0, zb(y), zc(y))
def vg(w: Nat) -> Real:
    return 0 if w == 5 else 0.1 if w < 2 else 0.2
def ve(w: Nat) -> Real:
    return -2.507 if w == 0 or w == 2 else 2.507 if w == 1 or w == 4 else 0
@table(6, 5, 64, 64)
def lS(w: Nat, m: Nat, i: Nat, j: Nat) -> Real:
    return pov(m, vg(w), ve(w), lia(m, i), liz(m, i), lia(m, j), liz(m, j))
@table(5, 40, 40)
def gW(m: Nat, i: Nat, j: Nat) -> Real:
    return sum(lraw(m, j, p) * sum(lS(5, m, p, q) * lraw(m, i, q) for q in range(lnp(m))) for p in range(lnp(m))) - sum(gW(m, k, j) * gW(m, k, i) / gW(m, k, k) for k in range(i))
@table(5, 40, 64)
def oc(m: Nat, i: Nat, p: Nat) -> Real:
    return (lraw(m, i, p) - sum(gW(m, k, i) / sqrt(gW(m, k, k)) * oc(m, k, p) for k in range(i))) / sqrt(gW(m, i, i))
@table(5, NO(), NO())
def oV(w: Nat, p: Nat, q: Nat) -> Real:
    return sum(sum(oc(mo(omu(p)), opl(p), i) * lS(w, mo(omu(p)), i, j) * oc(mo(omu(p)), opl(q), j) for j in range(lnp(mo(omu(p))))) for i in range(lnp(mo(omu(p))))) if omu(p) == omu(q) else 0
assert all(omu(r) < 9 and opl(r) < nlo(mo(omu(r))) and oof(omu(r)) + opl(r) == r for r in range(NO()))
assert all(oof(b) + i < NO() and omu(oof(b) + i) == b and opl(oof(b) + i) == i for b in range(9) for i in range(nlo(mo(b))))
assert all(0 < gW(mo(u), i, i) for u in range(9) for i in range(nlo(mo(u))))

def dwg(j: Nat) -> Real: ...
def dwc(j: Nat) -> Real: ...
def dog(j: Nat) -> Real: ...
def ow(j: Nat) -> Real: ...
def mA(i: Nat) -> Real: ...
def mB(i: Nat) -> Real: ...
def mS(i: Nat) -> Real: ...
def cnt(i: Nat) -> Nat: ...
def hlf(l: Nat, i: Nat) -> Real: ...
def hrt(l: Nat, i: Nat) -> Real: ...
def nnd(l: Nat) -> Nat: ...
def ndi(l: Nat, k: Nat) -> Nat: ...
def ndk(l: Nat, i: Nat) -> Nat: ...
@table(31)
def wg(j: Nat) -> Real:
    return abs(dwg(j)) if j < 30 else 0.1
def wc(j: Nat) -> Real:
    return abs(dwc(j))
@table(14)
def og(j: Nat) -> Real:
    return 0 if j == 0 else abs(dog(j))
def wsum(r: Real) -> Real:
    return sum(wc(j) * exp(-wg(j) * r ** 2) for j in range(30))
def pot0(r: Real) -> Real:
    return 0.007 - (6 * wsum(r) + 0.78 * exp(-0.1 * r ** 2)) / 0.999952
def PA(r: Real, s: Real, k: Nat) -> Real:
    return qm_below_poles(0.000001, -1.0, 6, r, s, k) + qm_below_soft(1, 1 / sqrt(102.2), 6, r, s, k) + sum(qm_below_gaussian(wc(j), wg(j), 6, r, s, k) for j in range(30))
def PS(r: Real, s: Real, k: Nat) -> Real:
    return qm_below_poles(0, 1, 2, r, s, k) + qm_below_soft(-1.0, 0.1, 2, r, s, k)
def PO(r: Real, s: Real, k: Nat) -> Real:
    return sum(qm_below_gaussian(ow(j + 1), og(j + 1), 3, r, s, k) for j in range(13))
def stc(l: Nat, r: Real, s: Real, a: Real, b: Real, v: Real) -> Real:
    return min(a - a * a, b - b * b) + min(r * ((b - a) / (s - r)), s * ((b - a) / (s - r))) + real(l) * (real(l) + 1) + 2 * min(r * r * v, s * s * v)
assert 0 < cnt(0) and mA(0) == 0 and mA(cnt(0)) == 0 and all(-0.0000001 <= PA(mA(i), mA(i + 1), 0) + sum(min(0, PA(mA(i), mA(i + 1), k + 1)) for k in range(6)) for i in range(cnt(0)))
assert 0 < cnt(1) and mB(0) == 0 and mB(cnt(1) + 1) == 0 and all(0 <= mB(i) and 1 <= (ow(0) + (PO(mB(i), mB(i + 1), 0) + sum(min(0, PO(mB(i), mB(i + 1), k + 1)) for k in range(3)))) * (0.001 + max(0, PS(mB(i), mB(i + 1), 0) + sum(min(0, PS(mB(i), mB(i + 1), k + 1)) for k in range(2)))) for i in range(cnt(1) + 1))
assert mS(0) == 0 and nnd(5) == 0 and 0 <= pot0(mS(cnt(2))) and all(hlf(l, cnt(2)) <= 0 and all(mS(i) < mS(i + 1) and 0 <= stc(l, mS(i), mS(i + 1), hlf(l, i), hrt(l, i), pot0(mS(i))) and (hrt(l, i) <= hlf(l, i + 1) or (ndk(l, i) < nnd(l) and ndi(l, ndk(l, i)) == i + 1)) for i in range(cnt(2))) for l in range(6))

def pa(o: Nat, m: Nat, i: Nat) -> Nat: ...
def pz(o: Nat, m: Nat, i: Nat) -> Nat: ...
def nbs(o: Nat, m: Nat) -> Nat: ...
def nfs(o: Nat, m: Nat) -> Nat: ...
def npr(o: Nat, m: Nat) -> Nat: ...
def fsa(o: Nat, m: Nat, k: Nat) -> Nat: ...
def fln(o: Nat, m: Nat, k: Nat) -> Nat: ...
def frw(o: Nat, m: Nat, k: Nat) -> Nat: ...
def fdt(m: Nat, k: Nat, i: Nat) -> Real: ...
def ucf(o: Nat, m: Nat, k: Nat, i: Nat) -> Real: ...
def Zm(o: Nat, m: Nat, k: Nat, l: Nat) -> Real: ...
def hM(m: Nat, k: Nat, l: Nat) -> Real: ...
def zid(o: Nat, z: Nat, y: Nat) -> Nat: ...
def zky(r: Nat, k: Nat) -> Nat: ...
def rid(o: Nat, m: Nat, i: Nat) -> Nat: ...
def rky(r: Nat, k: Nat) -> Nat: ...
def osz(k: Nat) -> Nat: ...
def umu(r: Nat) -> Nat: ...
def upl(r: Nat) -> Nat: ...
def uof(r: Nat) -> Nat: ...
def kap(o: Nat) -> Real:
    return 0.007 if o == 0 else 0.035
def ncn(o: Nat) -> Nat:
    return 1 if o == 0 else 3
def zch(c: Nat) -> Real:
    return 4 if c == 0 else 1
def wgt(o: Nat, j: Nat, c: Nat) -> Real:
    return ((6 if o == 0 else zch(c)) * wc(j) if j < 30 else 0.78 if o == 0 else 0 if c == 0 else 0.13) / 0.999952
def xU(m: Nat, j: Nat, a: Nat) -> Real:
    return 2 * ea(a) * (real(m) + 1) if j == 1 else 1
def xV(j: Nat, a: Nat) -> Real:
    return -(2 * ea(a) ** 2) if j == 1 else 0
def xP(j: Nat, a: Nat) -> Real:
    return ea(a) if j < 3 else ea(a) + wg(j - 3)
def XX(m: Nat, j: Nat, a: Nat, k: Nat, b: Nat) -> Real:
    return xU(m, j, a) * xU(m, k, b) * xmom(m, 0, xP(j, a) + xP(k, b)) + (xU(m, j, a) * xV(k, b) + xV(j, a) * xU(m, k, b)) * xmom(m, 1, xP(j, a) + xP(k, b)) + xV(j, a) * xV(k, b) * xmom(m, 2, xP(j, a) + xP(k, b)) if j == 1 or k == 1 else xmom(m, 0, xP(j, a) + xP(k, b))
def zN(o: Nat, j: Nat) -> Nat:
    return 1 if j < 3 else ncn(o)
@table(2, 34, 3, 1200)
def zU(o: Nat, j: Nat, c: Nat, z: Nat) -> Real:
    return (zb(z) + kap(o) if j == 2 else 1) if j < 3 else -wgt(o, j - 3, c) * exp(-(zb(z) * wg(j - 3) / (zb(z) + wg(j - 3))) * (zc(z) - nuc(c)) ** 2)
@table(34, 1200)
def zV(j: Nat, z: Nat) -> Real:
    return -(2 * zb(z) ** 2) if j == 2 else 0
@table(34, 1200)
def zP(j: Nat, z: Nat) -> Real:
    return zb(z) if j < 3 else zb(z) + wg(j - 3)
@table(34, 3, 1200)
def zC(j: Nat, c: Nat, z: Nat) -> Real:
    return zc(z) if j < 3 else (zb(z) * zc(z) + wg(j - 3) * nuc(c)) / (zb(z) + wg(j - 3))
def ZZ(o: Nat, j: Nat, z: Nat, k: Nat, y: Nat) -> Real:
    return sum(zat(zU(o, j, c, z), zV(j, z), zP(j, z), zC(j, c, z), zU(o, k, d, y), zV(k, y), zP(k, y), zC(k, d, y)) for c in range(zN(o, j)) for d in range(zN(o, k)))
def GG(o: Nat, m: Nat, q: Nat, i: Nat, s: Nat, l: Nat) -> Real:
    return sum(XX(m, q + j, pa(o, m, i), s + k, pa(o, m, l)) * ZZ(o, q + j, pz(o, m, i), s + k, pz(o, m, l)) for j in range(1 + 32 * q) for k in range(1 + 32 * s))
@table(5, osz(0), osz(0))
def XS(m: Nat, a: Nat, b: Nat) -> Real:
    return XX(m, 0, a, 0, b)
@table(2, 1200, 1200)
def ZS(o: Nat, z: Nat, y: Nat) -> Real:
    return ZZ(o, 0, z, 0, y)
@table(5, osz(0), osz(1), 33)
def XQ(m: Nat, a: Nat, b: Nat, k: Nat) -> Real:
    return XX(m, 0, a, 1 + k, b)
@table(osz(2), 33)
def ZQ(r: Nat, k: Nat) -> Real:
    return ZZ(zky(r, 0), 0, zky(r, 1), 1 + k, zky(r, 2))
@table(5, osz(1), osz(1), 33, 33)
def XQQ(m: Nat, a: Nat, b: Nat, j: Nat, k: Nat) -> Real:
    return XX(m, 1 + j, a, 1 + k, b)
@table(osz(3), 33, 33)
def ZQQ(r: Nat, j: Nat, k: Nat) -> Real:
    return ZZ(zky(r, 0), 1 + j, zky(r, 1), 1 + k, zky(r, 2))
def PSS(o: Nat, m: Nat, i: Nat, l: Nat) -> Real:
    return XS(m, pa(o, m, i), pa(o, m, l)) * ZS(o, pz(o, m, i), pz(o, m, l))
def PQ(o: Nat, m: Nat, i: Nat, l: Nat) -> Real:
    r = zid(o, pz(o, m, i), pz(o, m, l))
    return sum(XQ(m, pa(o, m, i), pa(o, m, l), k) * ZQ(r, k) for k in range(33)) if zky(r, 0) == o and zky(r, 1) == pz(o, m, i) and zky(r, 2) == pz(o, m, l) else GG(o, m, 0, i, 1, l)
def PQQ(o: Nat, m: Nat, i: Nat, l: Nat) -> Real:
    r = zid(o, pz(o, m, i), pz(o, m, l))
    a = pa(o, m, i)
    b = pa(o, m, l)
    return sum(XQQ(m, a, b, j, k) * ZQQ(r, j, k) for j in range(33) for k in range(33)) if zky(r, 0) == o and zky(r, 1) == pz(o, m, i) and zky(r, 2) == pz(o, m, l) else GG(o, m, 1, i, 1, l)
@table(osz(4), osz(6))
def PQt(r: Nat, l: Nat) -> Real:
    return PQ(rky(r, 0), rky(r, 1), rky(r, 2), l) if l < nbs(rky(r, 0), rky(r, 1)) else 0
@table(osz(5), osz(6))
def PQQt(r: Nat, l: Nat) -> Real:
    return PQQ(rky(r, 0), rky(r, 1), rky(r, 2), l) if l <= rky(r, 2) else 0
def PQm(o: Nat, m: Nat, i: Nat, l: Nat) -> Real:
    r = rid(o, m, i)
    return PQt(r, l) if rky(r, 0) == o and rky(r, 1) == m and rky(r, 2) == i and l < nbs(o, m) else PQ(o, m, i, l)
def PQQm(o: Nat, m: Nat, i: Nat, l: Nat) -> Real:
    r = rid(o, m, i)
    return PQQt(r, l) if rky(r, 0) == o and rky(r, 1) == m and rky(r, 2) == i and l <= i else PQQ(o, m, i, l)
def fcf(o: Nat, m: Nat, k: Nat, i: Nat) -> Real:
    return oc(m, k, i) if o == 1 and k < nlo(m) else fdt(m, frw(o, m, k), i)
@table(2, 5, osz(7), osz(8))
def TS(o: Nat, m: Nat, k: Nat, l: Nat) -> Real:
    return sum(fcf(o, m, k, i) * PSS(o, m, fsa(o, m, k) + i, l) for i in range(fln(o, m, k)))
@table(2, 5, osz(7), osz(6))
def TQ(o: Nat, m: Nat, k: Nat, l: Nat) -> Real:
    return sum(fcf(o, m, k, i) * PQm(o, m, fsa(o, m, k) + i, l) for i in range(fln(o, m, k))) if l < nbs(o, m) else 0
@table(2, 5, osz(7), osz(6))
def TU(o: Nat, m: Nat, k: Nat, l: Nat) -> Real:
    return sum(ucf(o, m, k, i) * PQm(o, m, i, l) for i in range(nbs(o, m))) if l < nbs(o, m) and k < nfs(o, m) else 0
@table(2, 5, osz(7), osz(6))
def TUU(o: Nat, m: Nat, k: Nat, l: Nat) -> Real:
    return sum(ucf(o, m, k, i) * PQQm(o, m, max(i, l), min(i, l)) for i in range(nbs(o, m))) if l < nbs(o, m) and k < nfs(o, m) else 0
@table(2, 5, osz(7), osz(7))
def MFF(o: Nat, m: Nat, k: Nat, l: Nat) -> Real:
    return sum(fcf(o, m, l, i) * TS(o, m, k, fsa(o, m, l) + i) for i in range(fln(o, m, l)))
@table(2, 5, osz(7), osz(7))
def MFU(o: Nat, m: Nat, k: Nat, l: Nat) -> Real:
    return sum(ucf(o, m, l, i) * TS(o, m, k, i) for i in range(nbs(o, m)))
@table(2, 5, osz(7), osz(7))
def MFQ(o: Nat, m: Nat, k: Nat, l: Nat) -> Real:
    return sum(ucf(o, m, l, i) * TQ(o, m, k, i) for i in range(nbs(o, m)))
@table(2, 5, osz(7), osz(7))
def MUQ(o: Nat, m: Nat, k: Nat, l: Nat) -> Real:
    return sum(ucf(o, m, l, i) * TU(o, m, k, i) for i in range(nbs(o, m)))
@table(2, 5, osz(7), osz(7))
def MQQ(o: Nat, m: Nat, k: Nat, l: Nat) -> Real:
    return sum(ucf(o, m, l, i) * TUU(o, m, k, i) for i in range(nbs(o, m)))
@table(2, 5, osz(7), osz(7))
def MFZ(o: Nat, m: Nat, k: Nat, l: Nat) -> Real:
    return sum(MFF(o, m, k, i) * Zm(o, m, i, l) for i in range(nfs(o, m)))
@table(2, 5, osz(7), osz(7))
def MRR(o: Nat, m: Nat, k: Nat, l: Nat) -> Real:
    return MQQ(o, m, k, l) - 2 * sum(Zm(o, m, i, k) * MFQ(o, m, i, l) for i in range(nfs(o, m))) + sum(Zm(o, m, i, k) * MFZ(o, m, i, l) for i in range(nfs(o, m)))
@table(2, 5, osz(7), osz(7))
def MEE(o: Nat, m: Nat, k: Nat, l: Nat) -> Real:
    return kd(k, l) - MFU(o, m, k, l)
def pen(m: Nat, k: Nat) -> Real:
    return 0 if k < nlo(m) else 5 / 6 * zch((k - nlo(m)) // nfs(0, m))
def MDE(o: Nat, m: Nat, k: Nat, l: Nat) -> Real:
    return pen(m, k) * MEE(o, m, k, l)
assert all(umu(r) < 9 and upl(r) < nfs(0, mo(umu(r))) and uof(umu(r)) + upl(r) == r for r in range(osz(9)))
assert all(uof(b) + i < osz(9) and umu(uof(b) + i) == b and upl(uof(b) + i) == i for b in range(9) for i in range(nfs(0, mo(b))))
assert sum((2 * l + 1) * nnd(l) for l in range(5)) <= osz(9)
assert all(psd(nfs(0, m), lambda k, l: -MUQ(0, m, k, l) - kd(k, l)) and psd(nfs(0, m), lambda k, l: 0.00448 * kd(k, l) - MRR(0, m, k, l)) and all(Zm(0, m, k, l) == kd(k, l) for k in range(nfs(0, m)) for l in range(nfs(0, m))) for m in range(5))
assert all(nfs(1, m) == nlo(m) + 3 * nfs(0, m) and all(fln(1, m, k) == lnp(m) and all(pa(1, m, fsa(1, m, k) + i) == lia(m, i) and pz(1, m, fsa(1, m, k) + i) == liz(m, i) for i in range(lnp(m))) for k in range(nlo(m))) for m in range(5))
def fxi(m: Nat, c: Nat, k: Nat) -> Nat:
    return nlo(m) + (nfs(0, m) * c + k)
assert all(fln(1, m, fxi(m, c, k)) == fln(0, m, k) and frw(1, m, fxi(m, c, k)) == frw(0, m, k) and all(pa(1, m, fsa(1, m, fxi(m, c, k)) + i) == pa(0, m, fsa(0, m, k) + i) and pz(1, m, fsa(1, m, fxi(m, c, k)) + i) == pz(0, m, fsa(0, m, k) + i) + 400 * c and pz(0, m, fsa(0, m, k) + i) < 400 for i in range(fln(0, m, k))) for m in range(5) for c in range(3) for k in range(nfs(0, m)))
assert all(psd(nfs(1, m), lambda k, l: MUQ(1, m, k, l) + 2 * sum(Zm(1, m, i, k) * MEE(1, m, i, l) for i in range(nfs(1, m))) - sum(MEE(1, m, i, k) * MDE(1, m, i, l) for i in range(nfs(1, m))) - 1 / 0.0224 * MRR(1, m, k, l) - (hM(m, k, l) if k < nlo(m) and l < nlo(m) else 0)) for m in range(5))
def hO(p: Nat, q: Nat) -> Real:
    return hM(mo(omu(p)), opl(p), opl(q)) if omu(p) == omu(q) else 0

def gid(s: Nat, c: Nat) -> Nat: ...
def lid(s: Nat, c: Nat) -> Nat: ...
def gky(s: Nat, r: Nat) -> Nat: ...
def lky(s: Nat, m: Nat, j: Nat) -> Nat: ...
def lct(s: Nat, m: Nat) -> Nat: ...
def gct(s: Nat) -> Nat: ...
def cod(mm: Nat, m: Nat, l: Nat, x: Nat, y: Nat) -> Nat:
    return mm * 262144 + m * 32768 + l * 4096 + x * 64 + y
def cM(c: Nat) -> Nat:
    return c // 262144
def cA(c: Nat) -> Nat:
    return c // 32768 % 8
def cB(c: Nat) -> Nat:
    return c // 4096 % 8
def cX(c: Nat) -> Nat:
    return c // 64 % 64
def cY(c: Nat) -> Nat:
    return c % 64
def ctr(c: Nat, i: Nat) -> Nat:
    return cod(cM(c), cB(c), cA(c), i, cX(c))
def can(c: Nat) -> Nat:
    return max(c, ctr(c, cY(c)))
@table(5, 5, 64, 64)
def dpa(m: Nat, l: Nat, x: Nat, y: Nat) -> Real:
    return ea(lia(m, x)) + ea(lia(l, y))
@table(5, 5, 64, 64)
def dpb(m: Nat, l: Nat, x: Nat, y: Nat) -> Real:
    return zb(liz(m, x)) + zb(liz(l, y))
@table(5, 5, 64, 64)
def dpc(m: Nat, l: Nat, x: Nat, y: Nat) -> Real:
    return (zb(liz(m, x)) * zc(liz(m, x)) + zb(liz(l, y)) * zc(liz(l, y))) / dpb(m, l, x, y)
@table(5, 5, 64, 64)
def dpk(m: Nat, l: Nat, x: Nat, y: Nat) -> Real:
    return exp(-(zb(liz(m, x)) * zb(liz(l, y)) / dpb(m, l, x, y)) * (zc(liz(m, x)) - zc(liz(l, y))) ** 2)
def J0(c: Nat, d: Nat) -> Real:
    return dpk(cA(c), cB(c), cX(c), cY(c)) * dpk(cA(d), cB(d), cX(d), cY(d)) * sum(ow(t) * (xy2(cM(c), (cA(c) + cB(c) - cM(c)) // 2, (cA(d) + cB(d) - cM(d)) // 2, dpa(cA(c), cB(c), cX(c), cY(c)), dpa(cA(d), cB(d), cX(d), cY(d)), og(t)) * zz2(dpb(cA(c), cB(c), cX(c), cY(c)), dpb(cA(d), cB(d), cX(d), cY(d)), dpc(cA(c), cB(c), cX(c), cY(c)) - dpc(cA(d), cB(d), cX(d), cY(d)), og(t))) for t in range(14))
@table(gct(0), lct(0, 9))
def Jt0(r: Nat, j: Nat) -> Real:
    return J0(gky(0, r), lky(0, cM(gky(0, r)), j)) if j < lct(0, cM(gky(0, r))) and lky(0, cM(gky(0, r)), j) <= gky(0, r) else 0
def Jm0(c: Nat, d: Nat) -> Real:
    return Jt0(gid(0, c), lid(0, d)) if gky(0, gid(0, c)) == c and lky(0, cM(c), lid(0, d)) == d and lid(0, d) < lct(0, cM(c)) and d <= c else J0(c, d)
def J1(c: Nat, d: Nat) -> Real:
    return sum(oc(cB(c), cY(c), i) * Jm0(max(can(ctr(c, i)), d), min(can(ctr(c, i)), d)) for i in range(lnp(cB(c))))
@table(gct(1), lct(0, 9))
def Jt1(r: Nat, j: Nat) -> Real:
    return J1(gky(1, r), lky(0, cM(gky(1, r)), j)) if j < lct(0, cM(gky(1, r))) else 0
def Jm1(c: Nat, d: Nat) -> Real:
    return Jt1(gid(1, c), lid(0, d)) if gky(1, gid(1, c)) == c and lky(0, cM(c), lid(0, d)) == d and lid(0, d) < lct(0, cM(c)) else J1(c, d)
def J2(c: Nat, d: Nat) -> Real:
    return sum(oc(cB(c), cY(c), i) * Jm1(ctr(c, i), d) for i in range(lnp(cB(c))))
@table(gct(2), lct(0, 9))
def Jt2(r: Nat, j: Nat) -> Real:
    return J2(gky(2, r), lky(0, cM(gky(2, r)), j)) if j < lct(0, cM(gky(2, r))) else 0
def Jm2(c: Nat, d: Nat) -> Real:
    return Jt2(gid(2, c), lid(0, d)) if gky(2, gid(2, c)) == c and lky(0, cM(c), lid(0, d)) == d and lid(0, d) < lct(0, cM(c)) else J2(c, d)
def J3(c: Nat, d: Nat) -> Real:
    return sum(oc(cB(c), cY(c), i) * Jm2(d, can(ctr(c, i))) for i in range(lnp(cB(c))))
@table(gct(1), lct(2, 9))
def Jt3(r: Nat, j: Nat) -> Real:
    return J3(gky(1, r), lky(2, cM(gky(1, r)), j)) if j < lct(2, cM(gky(1, r))) else 0
def Jm3(c: Nat, d: Nat) -> Real:
    return Jt3(gid(1, c), lid(2, d)) if gky(1, gid(1, c)) == c and lky(2, cM(c), lid(2, d)) == d and lid(2, d) < lct(2, cM(c)) else J3(c, d)
def J4(c: Nat, d: Nat) -> Real:
    return sum(oc(cB(c), cY(c), i) * Jm3(ctr(c, i), d) for i in range(lnp(cB(c))))
@table(gct(2), lct(2, 9))
def Jt4(r: Nat, j: Nat) -> Real:
    return J4(gky(2, r), lky(2, cM(gky(2, r)), j)) if j < lct(2, cM(gky(2, r))) else 0
def Jm4(c: Nat, d: Nat) -> Real:
    return Jt4(gid(2, c), lid(2, d)) if gky(2, gid(2, c)) == c and lky(2, cM(c), lid(2, d)) == d and lid(2, d) < lct(2, cM(c)) else J4(c, d)
@table(NO(), NO(), 2)
def pmu(p: Nat, r: Nat, t: Nat) -> Nat:
    return dmu(omu(max(p, r)), omu(min(p, r)), t)
@table(NO(), NO(), 2)
def pcf(p: Nat, r: Nat, t: Nat) -> Real:
    return dcf(omu(max(p, r)), omu(min(p, r)), t)
@table(NO(), NO(), 2)
def pky(p: Nat, r: Nat, t: Nat) -> Nat:
    return cod(mo(pmu(p, r, t)), mo(omu(max(p, r))), mo(omu(min(p, r))), opl(max(p, r)), opl(min(p, r)))
def eri(p: Nat, r: Nat, q: Nat, s: Nat) -> Real:
    return sum((pcf(p, r, t) * pcf(q, s, k) * Jm4(pky(p, r, t), pky(q, s, k)) if pmu(p, r, t) == pmu(q, s, k) else 0) for t in range(2) for k in range(2))
assert all(lnp(m) <= 64 for m in range(8)) and all(omu(p) < 9 and opl(p) < 64 for p in range(NO()))

def psz(k: Nat) -> Nat: ...
def pcl(u: Nat) -> Nat: ...
def grw(u: Nat, k: Nat) -> Nat: ...
def gcf(u: Nat, k: Nat) -> Real: ...
def gbl(r: Nat) -> Nat: ...
def gcl(b: Nat) -> Nat: ...
def gdr(r: Nat) -> Nat: ...
def gst(d: Nat) -> Nat: ...
def gbk(w: Nat, b: Nat) -> Nat: ...
def gdk(w: Nat, d: Nat) -> Nat: ...
def gof(w: Nat, d: Nat) -> Nat: ...
def gfa(i: Nat) -> Real: ...
def drw(u: Nat, k: Nat) -> Nat: ...
def dce(u: Nat, k: Nat) -> Real: ...
def dfe(u: Nat, k: Nat) -> Real: ...
def dbl(r: Nat) -> Nat: ...
def dpl(r: Nat) -> Nat: ...
def dof(b: Nat) -> Nat: ...
def dcl(b: Nat) -> Nat: ...
def dbe(b: Nat) -> Nat: ...
def esz(e: Nat) -> Nat: ...
def eof(e: Nat) -> Nat: ...
def ere(r: Nat) -> Nat: ...
def etu(r: Nat, k: Nat) -> Nat: ...
def etc(r: Nat, k: Nat) -> Real: ...
def etn(r: Nat) -> Nat: ...
def cYY(c: Nat, p: Nat, q: Nat) -> Real: ...
def cHH(c: Nat, p: Nat, q: Nat) -> Real: ...
def cXX(c: Nat, k: Nat, u: Nat) -> Real: ...
def cxc(c: Nat, k: Nat) -> Real: ...
def cxx(c: Nat, k: Nat) -> Real: ...
def coo(c: Nat) -> Real: ...
@table(4, psz(0), psz(1))
def Gt(w: Nat, d: Nat, j: Nat) -> Real:
    return sum(gfa(gof(w, d) + a) * gfa(gof(w, gst(d) + j) + a) for a in range(gdk(w, d))) if gst(d) + j <= d else 0
def Gm(w: Nat, k: Nat, d: Nat, e: Nat) -> Real:
    return Gt(w, d, e - gst(d)) if gdk(w, d) == k and gst(d) <= e and e <= d else sum(gfa(gof(w, d) + a) * gfa(gof(w, e) + a) for a in range(k))
def GZ(w: Nat, u: Nat, v: Nat) -> Real:
    return sum((gcf(u, k) * Gm(w, gbk(w, gbl(grw(u, k))), max(gdr(grw(u, k)), gdr(grw(v, l))), min(gdr(grw(u, k)), gdr(grw(v, l)))) * gcf(v, l) if gbl(grw(u, k)) == gbl(grw(v, l)) else 0) for k in range(2) for l in range(2)) if pcl(u) == pcl(v) else 0
def GS(c: Nat, u: Nat, v: Nat) -> Real:
    return GZ(2 * c, u, v) + sum(cXX(c, k, u) * cXX(c, k, v) for k in range(3))
def N1(e: Nat, a: Nat, b: Nat, c: Nat, d: Nat) -> Real:
    return GS(e, NO() * a + c, NO() * d + b) - 0.5 * GZ(2 * e + 1, NO() * a + c, NO() * d + b) - GZ(2 * e + 1, NO() * a + d, NO() * c + b) + kd(b, d) * (cHH(e, a, c) - cYY(e, a, c) + kd(a, c) * (coo(e) - (cxx(e, a) if a < 3 and b < 3 else 0)))
def N0(e: Nat, a: Nat, b: Nat, c: Nat, d: Nat) -> Real:
    return N1(e, a, b, c, d) if b == d or (omu(a) == omu(c) and omu(d) == omu(b)) or pcl(NO() * a + c) == pcl(NO() * d + b) or pcl(NO() * a + d) == pcl(NO() * c + b) else 0
def NN(e: Nat, u: Nat, v: Nat) -> Real:
    return N0(e, u // NO(), u % NO(), v // NO(), v % NO()) + N0(e, u % NO(), u // NO(), v % NO(), v // NO())
def OM(u: Nat, v: Nat) -> Real:
    return eri(u // NO(), v // NO(), u % NO(), v % NO())
tol = 0.00000000000001
@table(psz(2), psz(3))
def Ot(r: Nat, j: Nat) -> Real:
    return (sum(etc(r, k) * OM(etu(r, k), etu(eof(ere(r)) + j, 0)) for k in range(etn(r))) + kd(r, eof(ere(r)) + j) * NO() * NO() * tol) / etn(r) if j < esz(ere(r)) else 0
@table(2, psz(2), psz(3))
def Nt(e: Nat, r: Nat, j: Nat) -> Real:
    return (sum(etc(r, k) * NN(e, etu(r, k), etu(eof(ere(r)) + j, 0)) for k in range(etn(r))) + kd(r, eof(ere(r)) + j) * NO() * NO() * tol) * etn(eof(ere(r)) + j) if j < esz(ere(r)) else 0
def Os(b: Nat, i: Nat, j: Nat) -> Real:
    return Ot(eof(b) + j, i)
@table(2, psz(2), psz(3))
def Pt(e: Nat, r: Nat, l: Nat) -> Real:
    s = eof(ere(r)) + l
    return sum(Nt(e, s, k) * Ot(r, k) for k in range(esz(ere(r)))) if l < esz(ere(r)) else 0
def FO(u: Nat, v: Nat) -> Real:
    return sum((dce(u, k) * Os(dbe(dbl(drw(u, k))), dpl(drw(u, k)), dpl(drw(v, l))) * dce(v, l) if dbl(drw(u, k)) == dbl(drw(v, l)) else 0) for k in range(4) for l in range(4)) if pcl(u) == pcl(v) else 0
def FN(e: Nat, u: Nat, v: Nat) -> Real:
    return sum((dfe(u, k) * Nt(e, eof(dbe(dbl(drw(u, k)))) + dpl(drw(u, k)), dpl(drw(v, l))) * dfe(v, l) if dbl(drw(u, k)) == dbl(drw(v, l)) else 0) for k in range(4) for l in range(4)) if pcl(u) == pcl(v) else 0
def FI(u: Nat, v: Nat) -> Real:
    return sum((dce(u, k) * kd(drw(u, k), drw(v, l)) * dfe(v, l) if dbl(drw(u, k)) == dbl(drw(v, l)) else 0) for k in range(4) for l in range(4)) if pcl(u) == pcl(v) else 0
@table(2, NO(), NO())
def cBB(e: Nat, p: Nat, r: Nat) -> Real:
    return sum(GS(e, NO() * p + q, NO() * r + q) for q in range(NO())) + 1.5 * sum(GZ(2 * e + 1, NO() * p + q, NO() * r + q) for q in range(NO())) + 5 * (cYY(e, p, r) - cHH(e, p, r)) + sum(2 * cxc(e, k) * cXX(e, k, NO() * p + r) for k in range(3)) + kd(p, r) * ((4 * cxx(e, p) - cxx(e, 3) if p < 3 else 0) - (2 * sum(cHH(e, q, q) for q in range(NO())) + 10 * coo(e)))
def cB0(e: Nat) -> Real:
    return sum(cxc(e, k) * cxc(e, k) for k in range(3)) + 12 * sum(cHH(e, p, p) for p in range(NO())) + 30 * coo(e) + 5 * cxx(e, 3)
assert 3 <= NO() and all(cxx(1, i) == 0 for i in range(4)) and all(psd(NO(), lambda p, q: cYY(e, p, q)) and psd(NO(), lambda p, q: cHH(e, p, q)) and 0 <= coo(e) and all(0 <= cxx(e, i) for i in range(4)) and all(omu(p) == omu(q) or cXX(e, k, NO() * p + q) == 0 for k in range(3) for p in range(NO()) for q in range(NO())) for e in range(2))
assert all(grw(u, k) < NO() * NO() and gcl(gbl(grw(u, k))) == pcl(u) for u in range(NO() * NO()) for k in range(2))
assert all(drw(u, k) < NO() * NO() and dcl(dbl(drw(u, k))) == pcl(u) for u in range(NO() * NO()) for k in range(4))
assert all(dbl(r) < psz(4) and dpl(r) < esz(dbe(dbl(r))) and dof(dbl(r)) + dpl(r) == r for r in range(NO() * NO()))
assert all(dof(b) + i < NO() * NO() and dbl(dof(b) + i) == b and dpl(dof(b) + i) == i for b in range(psz(4)) for i in range(esz(dbe(b))))
assert all(dbe(b) < psz(5) for b in range(psz(4))) and all(ere(eof(b) + i) == b for b in range(psz(5)) for i in range(esz(b)))
assert all(FI(u, v) == kd(u, v) for u in range(NO() * NO()) for v in range(NO() * NO()))
assert all(abs(FO(u, v) - OM(u, v) - (real(NO() * NO()) * tol if u == v else 0)) <= tol for u in range(NO() * NO()) for v in range(NO() * NO()))
assert all(abs(FN(e, u, v) - NN(e, u, v) - (real(NO() * NO()) * tol if u == v else 0)) <= tol for e in range(2) for u in range(NO() * NO()) for v in range(NO() * NO()))
assert all(psd(esz(b), lambda i, j: Os(b, i, j) - sum(Os(b, l, i) * Pt(e, eof(b) + j, l) for l in range(esz(b))) - tol * kd(i, j)) for e in range(2) for b in range(psz(5)))

def UB() -> Real: ...

def CB() -> Real: ...
def nsl() -> Nat: ...
def vsl(k: Nat) -> Real: ...
def fkp(k: Nat) -> Real: ...
def fod(k: Nat, m: Nat, i: Nat, j: Nat) -> Real: ...
def fnu(k: Nat, e: Nat, w: Nat) -> Real: ...
def fc0(k: Nat, e: Nat, s: Nat, t: Nat) -> Real: ...
def fdm(k: Nat, e: Nat, a: Nat, b: Nat) -> Real: ...
def fss(k: Nat, e: Nat, s: Nat, j: Nat) -> Real: ...
def fzh(k: Nat, e: Nat, a: Nat, j: Nat) -> Real: ...
E00 = 8 / 2.507 + 1 / 5.014 - 0.015 - 6 / sqrt(2 * pi * 50) - sum(zch(a) * (2 * (1 / sqrt(104.4)) / sqrt(pi) * boys(0, (1 / sqrt(104.4)) ** 2 * (nuc(a) - nuc(b)) ** 2)) * zch(b) for a in range(3) for b in range(3)) / 2 - 0.2100036
def cAA(s: Nat, p: Nat, q: Nat) -> Real:
    return 0.999952 * hO(p, q) - cBB(s, p, q)
@table(2)
def cA0(s: Nat) -> Real:
    return E00 - UB() - cB0(s)
@table(2, 2, NO(), NO())
def SG(w: Nat, x: Nat, p: Nat, q: Nat) -> Real:
    return (1 if w == x else exp(-0.2 * 2.507 ** 2)) * oV(2 + w + x, p, q) - sum(oV(w, p, r) * oV(x, q, r) for r in range(NO()))
def fwt(k: Nat, s: Nat) -> Real:
    return 1 if s == 0 else fkp(k)
def fcw(k: Nat, e: Nat, w: Nat, s: Nat, t: Nat) -> Real:
    return (0.13 if s == 0 else 0.13 * fkp(k) + fnu(k, e, w)) if s == t else -kd(w, e)
def fsix(k: Nat, e: Nat, a: Real, b: Real, i: Nat, j: Nat) -> Real:
    return (fc0(k, e, i, j) + a * fcw(k, e, 0, i, j) + b * fcw(k, e, 1, i, j) if j < 2 else fcw(k, e, (j - 2) // 2, i, j % 2)) if i < 2 else fcw(k, e, (i - 2) // 2, i % 2, j) if j < 2 else fdm(k, e, i - 2, j - 2)
def fZ(k: Nat, e: Nat, a: Nat, b: Nat) -> Real:
    return sum(fzh(k, e, a, j) * fzh(k, e, b, j) for j in range(8))
def fK(k: Nat, e: Nat, s: Nat, t: Nat, p: Nat, q: Nat) -> Real:
    return sum(fdm(k, e, 2 * w + s, 2 * x + t) * SG(w, x, p, q) for w in range(2) for x in range(2)) - fc0(k, e, s, t) * kd(p, q) - sum(fcw(k, e, w, s, t) * oV(w, p, q) for w in range(2))
def fO(k: Nat, p: Nat, q: Nat) -> Real:
    return fod(k, mo(omu(p)), opl(p), opl(q)) if omu(p) == omu(q) else 0
def fP(k: Nat, e: Nat, s: Nat, p: Nat, t: Nat, q: Nat) -> Real:
    return fwt(k, s) * (cAA(s, p, q) if s == t else sum(2 * fss(k, e, s, j) * cXX(s, j, NO() * p + q) for j in range(3))) + ((1 - 2 * real(e)) * fO(k, p, q) if s == 1 and t == 1 else 0) - fK(k, e, s, t, p, q) + fZ(k, e, NO() * s + q, NO() * t + p)
def fR(k: Nat, e: Nat, s: Nat, t: Nat) -> Real:
    return (fwt(k, s) * cA0(s) - fwt(k, 1 - s) * sum(fss(k, e, 1 - s, j) ** 2 for j in range(3)) if s == t else fwt(k, s) * sum(2 * fss(k, e, s, j) * cxc(s, j) for j in range(3))) - 6 * fc0(k, e, s, t) - 2 * sum(fZ(k, e, NO() * s + p, NO() * t + p) for p in range(NO()))
def fQ(k: Nat, e: Nat, v: Real, s: Nat, t: Nat) -> Real:
    return fR(k, e, s, t) + ((-0.0001 if s == 0 else CB() - (fnu(k, e, 0) + fnu(k, e, 1)) * v) if s == t else v)
assert 0 < nsl() and vsl(0) == 0 and vsl(nsl()) == 6 and 0 <= CB()
assert all(0 <= fkp(k) and all(psd(6, lambda i, j: fsix(k, e, real(a), real(b), i, j)) for a in range(2) for b in range(2)) and psd(2 * NO(), lambda a, b: fP(k, e, a // NO(), a % NO(), b // NO(), b % NO())) and all(psd(2, lambda s, t: fQ(k, e, vsl(k + a), s, t)) for a in range(2)) for k in range(nsl()) for e in range(2))

def eK() -> Nat: ...
def eAd(k: Nat, i: Nat, j: Nat) -> Real: ...
def eS(k: Nat, i: Nat) -> Real: ...
def eC(k: Nat) -> Real: ...
def eA(k: Nat, i: Nat, j: Nat) -> Real:
    return eAd(k, max(i, j), min(i, j))
@table(2, 36, 6)
def eP(t: Nat, p: Nat, i: Nat) -> Nat:
    return qm_perm(6, 3, p, (i + 3 * t) % 6)
def ainv(v: Real, d: Real) -> Real:
    return qm_avg_inv(v, d ** 2) if abs(d) < 0.000000001 else erf(abs(d) / sqrt(v)) / abs(d)
def eel(k: Nat, l: Nat, e: Nat, t: Nat, p: Nat) -> Real:
    @table(6, 6)
    def B(i: Nat, j: Nat) -> Real:
        return eA(l, eP(t, p, i), eP(t, p, j))
    @table(6)
    def u(i: Nat) -> Real:
        return (1 if e == 0 else -1.0) * eS(l, eP(t, p, i))
    @table(6, 6)
    def A0(i: Nat, j: Nat) -> Real:
        return eA(k, i, j) + B(i, j)
    @table(6)
    def R0(j: Nat) -> Real:
        return (1 if j == 0 else -A0(0, j)) / A0(0, 0)
    @table(6, 6)
    def A1(i: Nat, j: Nat) -> Real:
        return R0(j) if i == 0 else A0(i, 0) * R0(j) if j == 0 else A0(i, j) + A0(i, 0) * R0(j)
    @table(6)
    def R1(j: Nat) -> Real:
        return (1 if j == 1 else -A1(1, j)) / A1(1, 1)
    @table(6, 6)
    def A2(i: Nat, j: Nat) -> Real:
        return R1(j) if i == 1 else A1(i, 1) * R1(j) if j == 1 else A1(i, j) + A1(i, 1) * R1(j)
    @table(6)
    def R2(j: Nat) -> Real:
        return (1 if j == 2 else -A2(2, j)) / A2(2, 2)
    @table(6, 6)
    def A3(i: Nat, j: Nat) -> Real:
        return R2(j) if i == 2 else A2(i, 2) * R2(j) if j == 2 else A2(i, j) + A2(i, 2) * R2(j)
    @table(6)
    def R3(j: Nat) -> Real:
        return (1 if j == 3 else -A3(3, j)) / A3(3, 3)
    … (15 more lines like those above)
    @table(6)
    def b(j: Nat) -> Real:
        return sum(eA(k, j, i) * eS(k, i) + B(j, i) * u(i) for i in range(6))
    @table(6)
    def m(i: Nat) -> Real:
        return sum(A6(i, j) * b(j) for j in range(6))
    @table(6)
    def w(i: Nat) -> Real:
        return sum(eA(k, i, j) * (m(j) - eS(k, j)) for j in range(6))
    return exp(sum((eS(k, i) - u(i)) * w(i) for i in range(6))) * sqrt(pi ** 6 / (A0(0, 0) * A1(1, 1) * A2(2, 2) * A3(3, 3) * A4(4, 4) * A5(5, 5))) ** 3 * (sum(3 * sum(eA(k, i, j) * sum(A6(j, r) * B(i, r) for r in range(6)) for j in range(6)) - 2 * w(i) ** 2 for i in range(6)) + (sum(sum(ainv(A6(i, i) - A6(i, j) - A6(j, i) + A6(j, j), m(i) - m(j)) for j in range(i)) - (ainv(A6(i, i), m(i) + 2.507) + (4 * ainv(A6(i, i), m(i)) + ainv(A6(i, i), m(i) - 2.507))) for i in range(6)) + (8 / 2.507 + 1 / 5.014)) - UB())
def eQ(k: Nat, l: Nat) -> Real:
    return sum(qm_perm_sign(6, 3, p) * eel(k, l, e, t, p) for e in range(2) for t in range(2) for p in range(36))
assert all(psd(6, lambda i, j: eA(k, i, j) - (0.001 if i == j else 0)) for k in range(eK()))
assert show(sum(eC(k) * (eC(k) * eQ(k, k) + 2 * sum(eC(l) * eQ(k, l) for l in range(k))) for k in range(eK()))) < 0

assert 2 * CB() < 3.5201
```

The certificate's arrays, by value or by size: dwg: 30; dwc: 30; dog: 14; ow: 14; mA: 9902; mB: 93554; mS: 6600; cnt = [9901, 93552, 6599]; hlf: 6 × 6600; hrt: 6 × 6600; nnd = [6, 5, 4, 3, 1, 0]; ndi: 6 × 12; ndk: 6 × 6600; dea: 184; deb: 400; dec: 400; lia: 5 × 64; liz: 5 × 64; lnp = [54, 36, 24, 11, 3, 0, 0, 0]; nlo = [34, 23, 14, 6, 2]; lraw: 5 × 40 × 64; NO = 124; omu: 124; opl: 124; oof = [0, 34, 57, 80, 94, 108, 114, 120, 122, 124]; hM: 5 × 40 × 40; gid: 3 × 2359296; lid: 3 × 2359296; gky: 3 × 20000; lky: 3 × 9 × 4000; lct: 3 × 10; gct = [11031, 8750, 4915]; pa: 2 × 5 × 3146; pz: 2 × 5 × 3146; nbs = [[635, 660, 593, 604, 602], [1187, 1094, 863, 867, 865]]; nfs = [[19, 13, 8, 4, 1], [91, 62, 38, 18, 5]]; npr = [[635, 660, 593, 604, 602], [3146, 3110, 2666, 2690, 2674]]; fsa: 2 × 5 × 91; fln: 2 × 5 × 91; frw: 2 × 5 × 91; fdt: 5 × 19 × 1187; ucf: 2 × 5 × 91 × 1187; Zm: 2 × 5 × 91 × 91; zid: 2 × 1200 × 221; zky: 147485 × 3; rid: 2 × 5 × 3146; rky: 17380 × 3; osz = [184, 56, 147485, 32406, 17380, 7970, 1187, 91, 3146, 71]; umu: 71; upl: 71; uof = [0, 19, 32, 45, 53, 61, 65, 69, 70, 71]; eK = 216; eAd: 216 × 6 × 6; eS: 216 × 6; eC: 216; UB = -15.89585; pcl: 15376; grw: 15376 × 2; gcf: 15376 × 2; gbl: 15376; gcl = [0, 1, 4, 5, 2, 3, 6, 7, 0, 1, 4, 5, 2, 3, 6, 7, 0, 1, 4, 5, 2, 3, 6, 7, 0, 1, 4, 5, 2, 3, 6, 7, 0, 1]; gdr: 15376; gst: 9031; gbk: 4 × 34; gdk: 4 × 9031; gof: 4 × 9031; gfa: 2965444; drw: 15376 × 4; dce: 15376 × 4; dfe: 15376 × 4; dbl: 15376; dpl: 15376; dof: 69; dcl: 68; dbe: 68; esz: 38; eof: 39; ere: 9031; etu: 9031 × 4; etc: 9031 × 4; ….

The calls to `show` printed:

```text
[-2.706925968599334788105816e-5 +/- 8.14e-29]
```

## Proof

Comments that start with `-->` or `/->` are Lean's own output: what is new in the first goal and its hypotheses before the next tactic, apart from very long entries. In them, … is a subterm that hasn't changed since that goal or hypothesis was last shown.

```lean
-- Left out here: 1483 repetitive declarations (quad, quad_add, quad_sub, …, sl).
section
noncomputable section
namespace W
open QM Numerics Finset
theorem ic {X M : Type*} [MeasurableSpace X] [NormedAddCommGroup M] [NormedSpace ℝ M] {μ : Measure X} {f g : X → M} (h : ∀ x, f x = g x) : ∫ x, f x ∂μ = ∫ x, g x ∂μ := by simp only [h]
macro "sring" : tactic => `(tactic| ((repeat (with_reducible_and_instances refine sc fun _ _ => ?_)); ring1))
theorem kd_eq (i j) : kd i j = if i = j then 1 else 0 := by simp [kd]
theorem kd_comm (i j) : kd i j = kd j i := by simp [kd_eq, eq_comm]
theorem sum_kd {n i : ℕ} (h : i < n) (f : ℕ → ℝ) : ∑ j ∈ range n, kd i j * f j = f i := by simp [kd_eq, h]
theorem sum_kd' {n i : ℕ} (h : i < n) (f : ℕ → ℝ) : ∑ j ∈ range n, kd j i * f j = f i := by simp [kd_eq, h]
def dot (n : ℕ) (x y : ℕ → ℝ) := ∑ i ∈ range n, x i * y i
def bil (n m : ℕ) (A : ℕ → ℕ → ℝ) (x y : ℕ → ℝ) := ∑ i ∈ range n, ∑ j ∈ range m, x i * A i j * y j
def mv (n : ℕ) (A : ℕ → ℕ → ℝ) (x : ℕ → ℝ) (i : ℕ) := ∑ j ∈ range n, A i j * x j
variable {n m : ℕ} {A B : ℕ → ℕ → ℝ} {x y : ℕ → ℝ}
theorem quad_bil : quad n A x = bil n n A x x := rfl
theorem bil_dot : bil n m A x y = dot n x (mv m A y) := by simp only [bil, dot, mv, mul_sum, mul_assoc]
theorem mv_mul {k} : mv m (fun i j => ∑ l ∈ range k, A i l * B l j) y = mv k A (mv m B y) := by
  ext i; simp only [mv, mul_sum, sum_mul, mul_assoc]; /-> i : ℕ  ⊢ ∑ x ∈ range m, ∑ x_1 ∈ range k, A i x_1 * (B x_1 x * y x) = ∑ j ∈ range k, ∑ i_1 ∈ range m, A i j * (B j i_1 * y i_1) -/ exact sum_comm
theorem dot_comm : dot n x y = dot n y x := by simp only [dot, mul_comm]
theorem bil_t : bil n m A x y = bil m n (fun i j => A j i) y x := by unfold bil; rw [sum_comm]; sring
theorem quad_tm {k} (A B : ℕ → ℕ → ℝ) : quad n (fun i j => ∑ l ∈ range k, A l i * B l j) x = dot k (mv n A x) (mv n B x) := by
  rw [quad_bil, bil_dot, mv_mul (A := fun i l => A l i), ← bil_dot, bil_t, bil_dot, dot_comm]
theorem mv_kd {i} (h : i < n) : mv n kd x i = x i := sum_kd h _
theorem quad_kd : quad n kd x = dot n x x := by rw [quad_bil, bil_dot]; /-> ⊢ dot n x (mv n kd x) = dot n x x -/ exact sc fun i h => by rw [mv_kd h]
theorem dot_nonneg : 0 ≤ dot n x x := sum_nonneg fun _ _ => mul_self_nonneg _
theorem quad_c (h : ∀ i < n, x i = y i) : quad n A x = quad n A y := sc fun i hi => sc fun j hj => by rw [h i hi, h j hj]
theorem near_le {e : ℝ} (h : ∀ i < n, ∀ j < n, |B i j - A i j - (if i = j then n * e else 0)| ≤ e) : quad n A x ≤ quad n B x := by
  have : ∑ i ∈ range n, ∑ j ∈ range n, (x i * A i j * x j + kd i j * (n * e * x i ^ 2) - e/2 * x i ^2 - e/2 * x j^2) ≤ quad n B x := by
    refine sl fun i hi => sl fun j hj => ?_
    --> i : ℕ;  hi : i < n;  j : ℕ;  hj : j < n
    --> ⊢ x i * A i j * x j + kd i j * (↑n * e * x i ^ 2) - e / 2 * x i ^ 2 - e / 2 * x j ^ 2 ≤ x i * B i j * x j
    have := abs_le.1 (h i hi j hj)
    --> this : (-e ≤ B i j - A i j - if i = j then ↑n * e else 0) ∧ (B i j - A i j - if i = j then ↑n * e else 0) ≤ e
    have a := mul_nonneg (sub_nonneg.2 this.1) (sq_nonneg (x i + x j))
    --> a : 0 ≤ ((B i j - A i j - if i = j then ↑n * e else 0) - -e) * (x i + x j) ^ 2
    have b := mul_nonneg (sub_nonneg.2 this.2) (sq_nonneg (x i - x j))
    --> b : 0 ≤ (e - (B i j - A i j - if i = j then ↑n * e else 0)) * (x i - x j) ^ 2
    rw [kd_eq]; split_ifs at * with e
    --> h : ∀ i < n, ∀ j < n, |B i j - A i j - if i = j then ↑n * e✝ else 0| ≤ e✝;  e : i = j
    --> this : -e✝ ≤ B i j - A i j - ↑n * e✝ ∧ B i j - A i j - ↑n * e✝ ≤ e✝
    --> a : 0 ≤ (B i j - A i j - ↑n * e✝ - -e✝) * (x i + x j) ^ 2
    --> b : 0 ≤ (e✝ - (B i j - A i j - ↑n * e✝)) * (x i - x j) ^ 2
    --> ⊢ x i * A i j * x j + 1 * (↑n * e✝ * x i ^ 2) - e✝ / 2 * x i ^ 2 - e✝ / 2 * x j ^ 2 ≤ x i * B i j * x j
    · subst e; /-> e : ℝ;  h : ∀ i < n, ∀ j < n, |B i j - A i j - if i = j then ↑n * e else 0| ≤ e;  hj : i < n;  this : -e ≤ B i i - A i i - ↑n * e ∧ B i i - A i i - ↑n * e ≤ e;  a : 0 ≤ (B i i - A i i - ↑n * e - -e) * (x i + x i) ^ 2;  b : 0 ≤ (e - (B i i - A i i - ↑n * e)) * (x i - x i) ^ 2  ⊢ x i * A i i * x i + 1 * (↑n * e * x i ^ 2) - e / 2 * x i ^ 2 - e / 2 * x i ^ 2 ≤ x i * B i i * x i -/ linarith
    --> h : ∀ i < n, ∀ j < n, |B i j - A i j - if i = j then ↑n * e✝ else 0| ≤ e✝;  e : ¬i = j
    --> this : -e✝ ≤ B i j - A i j - 0 ∧ B i j - A i j - 0 ≤ e✝
    --> a : 0 ≤ (B i j - A i j - 0 - -e✝) * (x i + x j) ^ 2
    --> b : 0 ≤ (e✝ - (B i j - A i j - 0)) * (x i - x j) ^ 2
    --> ⊢ x i * A i j * x j + 0 * (↑n * e✝ * x i ^ 2) - e✝ / 2 * x i ^ 2 - e✝ / 2 * x j ^ 2 ≤ x i * B i j * x j
    · linarith
  simp only [sum_add_distrib, sum_sub_distrib] at this
  --> this : ∑ x_1 ∈ range n, ∑ x_2 ∈ range n, x x_1 * A x_1 x_2 * x x_2 + ∑ x_1 ∈ range n, ∑ x_2 ∈ range n, kd x_1 x_2 * (↑n * e * x x_1 ^ 2) - ∑ x_1 ∈ range n, ∑ x_2 ∈ range n, e / 2 * x x_1 ^ 2 - ∑ x_1 ∈ range n, ∑ x_2 ∈ range n, e / 2 * x x_2 ^ 2 ≤ quad n B x
  rw [sc fun i hi => sum_kd hi _] at this
  --> this : … + ∑ i ∈ range n, ↑n * e * x i ^ 2 - … - … ≤ quad n B x
  simp only [sum_const, card_range, nsmul_eq_mul, ← mul_sum] at this
  --> this : … + ↑n * e * ∑ i ∈ range n, x i ^ 2 - ↑n * (e / 2 * ∑ i ∈ range n, x i ^ 2) - ↑n * (e / 2 * ∑ i ∈ range n, x i ^ 2) ≤ quad n B x
  unfold quad at *; /-> this : … ≤ ∑ i ∈ range n, ∑ j ∈ range n, x i * B i j * x j  ⊢ ∑ i ∈ range n, ∑ j ∈ range n, x i * A i j * x j ≤ ∑ i ∈ range n, ∑ j ∈ range n, x i * B i j * x j -/ linarith
structure Part (N nb : ℕ) (blk pl off sz : ℕ → ℕ) : Prop where
  a : ∀ r < N, blk r < nb ∧ pl r < sz (blk r) ∧ off (blk r) + pl r = r
  b : ∀ b < nb, ∀ i < sz b, off b + i < N ∧ blk (off b + i) = b ∧ pl (off b + i) = i
variable {N nb : ℕ} {blk pl off sz : ℕ → ℕ}
theorem Part.sum (h : Part N nb blk pl off sz) (f : ℕ → ℝ) : ∑ r ∈ range N, f r = ∑ b ∈ range nb, ∑ i ∈ range (sz b), f (off b + i) := by
  rw [sum_sigma']
  --> ⊢ ∑ r ∈ range N, f r = ∑ x ∈ (range nb).sigma fun b => range (sz b), f (off x.fst + x.snd)
  refine sum_nbij' (fun r => ⟨blk r, pl r⟩) (fun p => off p.1 + p.2) ?_ ?_ ?_ ?_ ?_
  --> ⊢ ∀ a ∈ range N, ⟨blk a, pl a⟩ ∈ (range nb).sigma fun b => range (sz b)
  all_goals simp +contextual [h.a, h.b]
theorem Part.quad (h : Part N nb blk pl off sz) (A : ℕ → ℕ → ℕ → ℝ) (x) :
    quad N (fun r s => if blk r = blk s then A (blk r) (pl r) (pl s) else 0) x = ∑ b ∈ range nb, quad (sz b) (A b) fun i => x (off b + i) := by
  unfold QM.quad
  --> ⊢ ∑ i ∈ range N, ∑ j ∈ range N, x i * … i j * x j = ∑ b ∈ range nb, ∑ i ∈ range (sz b), ∑ j ∈ range (sz b), (fun i => x (off b + i)) i * A b i j * (fun i => x (off b + i)) j
  rw [h.sum]; refine sc fun b hb => sc fun i hi => ?_
  --> b : ℕ;  hb : b < nb;  i : ℕ;  hi : i < sz b
  --> ⊢ ∑ j ∈ range N, x (off b + i) * … (off b + i) j * x j = …
  rw [h.sum, sum_eq_single_of_mem b (mem_range.2 hb)]
  --> ⊢ ∑ i_1 ∈ range (sz b), x (off b + i) * … (off b + i) (off b + i_1) * x (off b + i_1) = …
  · exact sc fun j hj => by simp [h.b b hb i hi, h.b b hb j hj]
  --> ⊢ ∀ b_1 ∈ range nb, b_1 ≠ b → ∑ i_1 ∈ range (sz b_1), x (off b + i) * … (off b + i) (off b_1 + i_1) * x (off b_1 + i_1) = 0
  · exact fun c hc ne => sum_eq_zero fun j hj => by simp [h.b b hb i hi, h.b c (mem_range.1 hc) j (mem_range.1 hj), ne.symm]
/-- `B ≤ A⁻¹`. -/
def Dual (n : ℕ) (A B : ℕ → ℕ → ℝ) := ∀ v, ∃ y, quad n B v ≤ 2 * dot n y v - quad n A y
theorem dual_of {e : ℝ} (he : 0 < e) (h : psd n fun i j => A i j - (∑ l ∈ range n, A l i * ∑ k ∈ range n, B l k * A k j) - e * kd i j) : Dual n A B := by
  have H (x) : quad n B (mv n A x) + e * dot n x x ≤ dot n x (mv n A x) := by
    have : 0 ≤ quad n _ x := h x
    --> this : 0 ≤ quad n (fun i j => A i j - ∑ l ∈ range n, A l i * ∑ k ∈ range n, B l k * A k j - e * kd i j) x
    rw [quad_sub, quad_sub, quad_mul, quad_kd, quad_tm A, mv_mul] at this
    --> this : 0 ≤ quad n A x - dot n (mv n A x) (mv n B (mv n A x)) - e * dot n x x
    simp only [quad_bil, bil_dot] at *; /-> this : 0 ≤ dot n x (mv n A x) - dot n (mv n A x) (mv n B (mv n A x)) - e * dot n x x  ⊢ dot n (mv n A x) (mv n B (mv n A x)) + e * dot n x x ≤ dot n x (mv n A x) -/ linarith
  let M : Matrix (Fin n) (Fin n) ℝ := .of fun i j => A i j
  let ex (x : Fin n → ℝ) (i : ℕ) := if h : i < n then x ⟨i,h⟩ else 0
  have E (x i) (hi : i < n) : mv n A (ex x) i = M.mulVecLin x ⟨i,hi⟩ := by simp [mv, sum_range, ex, M, Matrix.mulVec, dotProduct]
  have : Function.Injective M.mulVecLin := by
    rw [injective_iff_map_eq_zero]; intro x hx
    --> x : Fin n → ℝ;  hx : M.mulVecLin x = 0  ⊢ x = 0
    have z (i) (hi : i < n) : mv n A (ex x) i = 0 := by rw [E x i hi, hx]; /-> ⊢ 0 ⟨i, hi⟩ = 0 -/ rfl
    have := H (ex x)
    --> this : quad n B (mv n A (ex x)) + e * dot n (ex x) (ex x) ≤ dot n (ex x) (mv n A (ex x))
    rw [quad_c z, show dot n (ex x) (mv n A (ex x)) = 0 from sum_eq_zero fun i hi => by simp [z i (mem_range.1 hi)]] at this
    --> this : (quad n B fun i => 0) + e * dot n (ex x) (ex x) ≤ 0
    simp only [quad, zero_mul, sum_const_zero] at this
    --> this : 0 + e * dot n (ex x) (ex x) ≤ 0
    have : dot n (ex x) (ex x) = 0 := le_antisymm (by nlinarith) dot_nonneg
    ext i; /-> i : Fin n  ⊢ x i = 0 i -/ simpa [ex] using (sum_mul_self_eq_zero_iff _ _).1 this i (by simp)
  intro v
  --> v : ℕ → ℝ  ⊢ ∃ y, quad n B v ≤ 2 * dot n y v - quad n A y
  obtain ⟨x, hx⟩ := LinearMap.surjective_of_injective this fun i => v i
  --> x : Fin n → ℝ;  hx : M.mulVecLin x = fun i => v ↑i
  have z (i) (hi : i < n) : mv n A (ex x) i = v i := by rw [E x i hi, hx]
  have := H (ex x)
  --> this : quad n B (mv n A (ex x)) + e * dot n (ex x) (ex x) ≤ dot n (ex x) (mv n A (ex x))
  have d : dot n (ex x) (mv n A (ex x)) = dot n (ex x) v := sc fun i hi => by rw [z i hi]
  refine ⟨ex x, ?_⟩
  --> ⊢ quad n B v ≤ 2 * dot n (ex x) v - quad n A (ex x)
  rw [quad_c z] at this; rw [quad_bil (A := A), bil_dot]
  --> this : quad n B v + e * dot n (ex x) (ex x) ≤ dot n (ex x) (mv n A (ex x))
  --> ⊢ quad n B v ≤ 2 * dot n (ex x) v - dot n (ex x) (mv n A (ex x))
  linarith [mul_nonneg he.le (dot_nonneg (n := n) (x := ex x))]
theorem Part.dual (h : Part N nb blk pl off sz) {A B : ℕ → ℕ → ℕ → ℝ} (H : ∀ b < nb, Dual (sz b) (A b) (B b)) :
    Dual N (fun r s => if blk r = blk s then A (blk r) (pl r) (pl s) else 0) (fun r s => if blk r = blk s then B (blk r) (pl r) (pl s) else 0) := by
  intro v
  --> v : ℕ → ℝ
  --> ⊢ ∃ y, QM.quad N (fun r s => …) v ≤ 2 * dot N y v - QM.quad N (fun r s => if blk r = blk s then A (blk r) (pl r) (pl s) else 0) y
  choose! y hy using fun b hb => H b hb fun i => v (off b + i)
  --> y : ℕ → ℕ → ℝ
  --> hy : ∀ b < nb, (QM.quad (sz b) (B b) fun i => v (off b + i)) ≤ (2 * dot (sz b) (y b) fun i => v (off b + i)) - QM.quad (sz b) (A b) (y b)
  refine ⟨fun r => y (blk r) (pl r), ?_⟩
  --> ⊢ … ≤ 2 * dot N (fun r => y (blk r) (pl r)) v - QM.quad N … fun r => y (blk r) (pl r)
  rw [h.quad, h.quad, dot, h.sum, mul_sum, ← sum_sub_distrib]
  --> ⊢ (∑ b ∈ range nb, QM.quad (sz b) (B b) fun i => v (off b + i)) ≤ ∑ x ∈ range nb, (2 * ∑ i ∈ range (sz x), y (blk (off x + i)) (pl (off x + i)) * v (off x + i) - QM.quad (sz x) (A x) fun i => y (blk (off x + i)) (pl (off x + i)))
  refine sl fun b hb => (hy b hb).trans_eq ?_
  --> b : ℕ;  hb : b < nb
  --> ⊢ (2 * dot (sz b) (y b) fun i => v (off b + i)) - QM.quad (sz b) (A b) (y b) = 2 * ∑ i ∈ range (sz b), y (blk (off b + i)) (pl (off b + i)) * v (off b + i) - QM.quad (sz b) (A b) fun i => y (blk (off b + i)) (pl (off b + i))
  congr 1
  --> ⊢ (2 * dot (sz b) (y b) fun i => v (off b + i)) = 2 * ∑ i ∈ range (sz b), y (blk (off b + i)) (pl (off b + i)) * v (off b + i)
  · congr 1; /-> ⊢ (dot (sz b) (y b) fun i => v (off b + i)) = … -/ exact sc fun i hi => by simp [h.b b hb i hi]
  --> ⊢ QM.quad (sz b) (A b) (y b) = QM.quad (sz b) (A b) fun i => y (blk (off b + i)) (pl (off b + i))
  · exact quad_c fun i hi => by simp [h.b b hb i hi]
def sform (K : ℕ) (r : ℕ → ℕ → ℕ) (c d A : ℕ → ℕ → ℝ) (u v : ℕ) := ∑ k ∈ range K, ∑ l ∈ range K, c u k * A (r u k) (r v l) * d v l
def smat (K : ℕ) (r : ℕ → ℕ → ℕ) (c : ℕ → ℕ → ℝ) (u i : ℕ) := ∑ k ∈ range K, kd (r u k) i * c u k
variable {K : ℕ} {r : ℕ → ℕ → ℕ} {c d : ℕ → ℕ → ℝ}
theorem smat_sum {u} (h : ∀ k < K, r u k < n) (f : ℕ → ℝ) : ∑ i ∈ range n, smat K r c u i * f i = ∑ k ∈ range K, c u k * f (r u k) := by
  simp only [smat, sum_mul, mul_assoc]; rw [sum_comm]; /-> ⊢ ∑ y ∈ range K, ∑ x ∈ range n, kd (r u y) x * (c u y * f x) = ∑ k ∈ range K, c u k * f (r u k) -/ exact sc fun k hk => sum_kd (h k hk) _
theorem sform_eq {u v} (h : ∀ k < K, r u k < n) (h' : ∀ k < K, r v k < n) : sform K r c d A u v = ∑ i ∈ range n, ∑ j ∈ range n, smat K r c u i * A i j * smat K r d v j := by
  simp only [sform, mul_assoc, ← mul_sum, smat_sum h, mul_comm (A _ _), smat_sum h']
theorem quad_sform (h : ∀ u < m, ∀ k < K, r u k < n) : quad m (sform K r c c A) x = quad n A fun i => ∑ u ∈ range m, x u * smat K r c u i := by
  rw [quad_conj]; /-> ⊢ quad m (sform K r c c A) x = ∑ a ∈ range m, ∑ b ∈ range m, (x a * ∑ i ∈ range n, ∑ j ∈ range n, smat K r c a i * A i j * smat K r c b j) * x b -/ exact sc fun u hu => sc fun v hv => by rw [sform_eq (h u hu) (h v hv)]
theorem Dual.sform (H : Dual n A B) (h : ∀ u < n, ∀ k < K, r u k < n) (hI : ∀ u < n, ∀ v < n, sform K r c d kd u v = kd u v) :
    Dual n (sform K r c c A) (sform K r d d B) := by
  have I : (Matrix.of fun u i : Fin n => smat K r c u i) * (Matrix.of fun i u : Fin n => smat K r d u i) = 1 := by
    ext u v
    --> u v : Fin n
    --> ⊢ ((Matrix.of fun u i => smat K r c ↑u ↑i) * Matrix.of fun i u => smat K r d ↑u ↑i) u v = 1 u v
    have := hI u u.2 v v.2
    --> this : W.sform K r c d kd ↑u ↑v = kd ↑u ↑v
    rw [sform_eq (h u u.2) (h v v.2)] at this
    --> this : ∑ i ∈ range n, ∑ j ∈ range n, smat K r c (↑u) i * kd i j * smat K r d (↑v) j = kd ↑u ↑v
    simpa [kd_eq, sum_range, Matrix.mul_apply, Matrix.one_apply, Fin.val_inj] using this
  have J (i) (hi : i < n) (j) (hj : j < n) : ∑ u ∈ range n, smat K r d u j * smat K r c u i = kd j i := by
    have I' := mul_eq_one_comm.1 I
    --> I' : ((Matrix.of fun i u => smat K r d ↑u ↑i) * Matrix.of fun u i => smat K r c ↑u ↑i) = 1
    simpa [kd_eq, sum_range, Matrix.mul_apply, Matrix.one_apply] using Matrix.ext_iff.2 I' ⟨j,hj⟩ ⟨i,hi⟩
  intro v
  --> v : ℕ → ℝ  ⊢ ∃ y, quad n (W.sform K r d d B) v ≤ 2 * dot n y v - quad n (W.sform K r c c A) y
  obtain ⟨y, hy⟩ := H fun i => ∑ u ∈ range n, v u * smat K r d u i
  --> y : ℕ → ℝ
  --> hy : (quad n B fun i => ∑ u ∈ range n, v u * smat K r d u i) ≤ (2 * dot n y fun i => ∑ u ∈ range n, v u * smat K r d u i) - quad n A y
  refine ⟨mv n (smat K r d) y, ?_⟩
  --> ⊢ quad n (W.sform K r d d B) v ≤ 2 * dot n (mv n (smat K r d) y) v - quad n (W.sform K r c c A) (mv n (smat K r d) y)
  rw [quad_sform h, quad_sform h]
  --> ⊢ (quad n B fun i => ∑ u ∈ range n, v u * smat K r d u i) ≤ 2 * dot n (mv n (smat K r d) y) v - quad n A fun i => ∑ u ∈ range n, mv n (smat K r d) y u * smat K r c u i
  refine hy.trans_eq ?_
  --> ⊢ (2 * dot n y …) - quad n A y = …
  congr 1
  --> ⊢ (2 * dot n y fun i => ∑ u ∈ range n, v u * smat K r d u i) = 2 * dot n (mv n (smat K r d) y) v
  · congr 1; simp only [dot, mv, mul_sum, sum_mul]; rw [sum_comm]; /-> ⊢ ∑ y_1 ∈ range n, ∑ x ∈ range n, y x * (v y_1 * smat K r d y_1 x) = ∑ i ∈ range n, ∑ i_1 ∈ range n, smat K r d i i_1 * y i_1 * v i -/ sring
  --> ⊢ quad n A y = quad n A fun i => ∑ u ∈ range n, mv n (smat K r d) y u * smat K r c u i
  · refine quad_c fun i hi => ?_
    --> i : ℕ;  hi : i < n  ⊢ y i = ∑ u ∈ range n, mv n (smat K r d) y u * smat K r c u i
    rw [← sum_kd' hi y]; simp only [mv, sum_mul]; rw [sum_comm]
    --> ⊢ ∑ j ∈ range n, kd j i * y j = ∑ y_1 ∈ range n, ∑ x ∈ range n, smat K r d x y_1 * y y_1 * smat K r c x i
    refine sc fun j hj => ?_
    --> j : ℕ;  hj : j < n  ⊢ kd j i * y j = ∑ x ∈ range n, smat K r d x j * y j * smat K r c x i
    rw [← J i hi j hj, sum_mul]; /-> ⊢ ∑ i_1 ∈ range n, smat K r d i_1 j * smat K r c i_1 i * y j = … -/ sring
theorem psd_mask (l : ℕ → ℕ) (k : ℕ → ℕ) (L : ℕ → ℕ → ℝ) : psd n fun i j => if l i = l j then ∑ a ∈ range (k (l i)), L i a * L j a else 0 := by
  refine psd_congr (psd_sum (s := (range n).image l) (M := fun b i j => ∑ a ∈ range (k b), (if l i = b then L i a else 0) * (if l j = b then L j a else 0)) fun b _ => psd_gram _ _ _) fun i hi j hj => ?_
  --> i : ℕ;  hi : i < n;  j : ℕ;  hj : j < n
  --> ⊢ (∑ a ∈ image l (range n), ∑ a_1 ∈ range (k a), (if l i = a then L i a_1 else 0) * if l j = a then L j a_1 else 0) = …
  rw [sum_eq_single_of_mem (l i) (mem_image_of_mem _ (mem_range.2 hi))]
  --> ⊢ (∑ a ∈ range (k (l i)), (if l i = l i then L i a else 0) * if l j = l i then L j a else 0) = …
  · by_cases e : l i = l j
    --> e : l i = l j
    · simp [e]
    --> e : ¬l i = l j
    · simp [e, Ne.symm e]
  --> ⊢ ∀ b ∈ image l (range n), b ≠ l i → (∑ a ∈ range (k b), (if l i = b then L i a else 0) * if l j = b then L j a else 0) = 0
  · intro b _ e; /-> b : ℕ;  a✝ : b ∈ image l (range n);  e : b ≠ l i -/ simp [e.symm]
end W
end
end

-- Module Ang
section
noncomputable section
namespace W
open QM Numerics Finset Real
open Complex (normSq)
open ComplexConjugate

def cw (x : Space) : ℂ := ⟨x 0, x 1⟩
theorem int_split (f : ℂ → ℝ) (g : ℝ → ℝ) : ∫ x : Space, f (cw x) * g (x 2) = (∫ w, f w) * ∫ z, g z := …  -- left out, as it's proved elsewhere
def mon (a b : ℕ) (α : ℝ) (w : ℂ) : ℂ := w ^ a * conj w ^ b * (rexp (-α * ‖w‖ ^ 2) : ℝ)
theorem rmom {α : ℝ} (h : 0 < α) (a : ℕ) : ∫ w : ℂ, (‖w‖ ^ 2) ^ a * rexp (-α * ‖w‖ ^ 2) = π * a.factorial / α ^ (a+1) := by
  have := Complex.integral_rpow_mul_exp_neg_mul_rpow (p := 2) (q := (2*a : ℕ)) (b := α) (by norm_num) (by linarith [(2*a).cast_nonneg (α := ℝ)]) h
  --> this : ∫ (x : ℂ), ‖x‖ ^ ↑(2 * a) * rexp (-α * ‖x‖ ^ 2) = 2 * π / 2 * α ^ (-(↑(2 * a) + 2) / 2) * Gamma ((↑(2 * a) + 2) / 2)
  simp only [rpow_natCast, rpow_two, pow_mul] at this
  --> this : ∫ (x : ℂ), (‖x‖ ^ 2) ^ a * rexp (-α * ‖x‖ ^ 2) = …
  rw [this, show -(((2*a:ℕ):ℝ) + 2) / 2 = -((a+1:ℕ):ℝ) by push_cast; ring, show (((2*a:ℕ):ℝ) + 2) / 2 = a+1 by push_cast; /-> ⊢ (2 * ↑a + 2) / 2 = ↑a + 1 -/ ring,
    Gamma_nat_eq_factorial, rpow_neg h.le, rpow_natCast]
  --> ⊢ 2 * π / 2 * (α ^ (a + 1))⁻¹ * ↑a.factorial = π * ↑a.factorial / α ^ (a + 1)
  ring
theorem mon_int {α : ℝ} (h : 0 < α) (a b : ℕ) : Integrable (mon a b α) := …  -- left out, as it's proved elsewhere
theorem mon_eq {α : ℝ} (h : 0 < α) (a b : ℕ) : ∫ w, mon a b α w = if a = b then ((π * a.factorial / α ^ (a+1) : ℝ) : ℂ) else 0 := by
  split_ifs with e
  --> e : a = b  ⊢ ∫ (w : ℂ), mon a b α w = ↑(π * ↑a.factorial / α ^ (a + 1))
  · subst e
    --> ⊢ ∫ (w : ℂ), mon a a α w = ↑(π * ↑a.factorial / α ^ (a + 1))
    rw [← rmom h, ← integral_complex_ofReal]
    --> ⊢ ∫ (w : ℂ), mon a a α w = ∫ (x : ℂ), ↑((‖x‖ ^ 2) ^ a * rexp (-α * ‖x‖ ^ 2))
    refine ic fun w => ?_
    --> w : ℂ  ⊢ mon a a α w = ↑((‖w‖ ^ 2) ^ a * rexp (-α * ‖w‖ ^ 2))
    simp [mon, ← mul_pow, Complex.mul_conj']
  --> e : ¬a = b  ⊢ ∫ (w : ℂ), mon a b α w = 0
  · have ne : (a:ℂ) - b ≠ 0 := sub_ne_zero.2 (by exact_mod_cast e)
    let u := Circle.exp (π / (a - b))
    have hu : (u:ℂ) ^ a * conj (u:ℂ) ^ b = -1 := by
      simp only [u, Circle.coe_exp, ← Complex.exp_conj, ← Complex.exp_nat_mul, ← Complex.exp_add, map_mul, Complex.conj_ofReal, Complex.conj_I]
      --> ⊢ Complex.exp (↑a * (↑(π / (↑a - ↑b)) * Complex.I) + ↑b * (↑(π / (↑a - ↑b)) * -Complex.I)) = -1
      rw [← Complex.exp_pi_mul_I]; congr 1; push_cast; field_simp; /-> ⊢ ↑a + -↑b = ↑a - ↑b -/ ring
    have := (rotation u).measurePreserving.integral_comp (rotation u).toHomeomorph.measurableEmbedding (mon a b α)
    --> this : ∫ (x : ℂ), mon a b α ((rotation u) x) ∂volume = ∫ (y : ℂ), mon a b α y ∂volume
    rw [ic (g := fun w => - mon a b α w), integral_neg] at this
    --> this : -∫ (a_1 : ℂ), mon a b α a_1 ∂volume = ∫ (y : ℂ), mon a b α y ∂volume
    · linear_combination -this/2
    --> ⊢ ∀ (x : ℂ), mon a b α ((rotation u) x) = -mon a b α x
    intro w
    --> w : ℂ  ⊢ mon a b α ((rotation u) w) = -mon a b α w
    simp only [mon, rotation_apply, norm_mul, Circle.norm_coe, one_mul, map_mul, mul_pow]
    --> ⊢ ↑u ^ a * w ^ a * ((starRingEnd ℂ) ↑u ^ b * (starRingEnd ℂ) w ^ b) * ↑(rexp (-α * ‖w‖ ^ 2)) = -(w ^ a * (starRingEnd ℂ) w ^ b * ↑(rexp (-α * ‖w‖ ^ 2)))
    linear_combination (w ^ a * conj w ^ b * (rexp (-α * ‖w‖ ^ 2) : ℝ)) * hu
def ze (u : ℕ) : ℂ := if (u - 1) % 2 = 0 then 1 else -Complex.I
def Y (u : ℕ) (w : ℂ) : ℝ := (ze u * w ^ mo u).re
def rad (k : ℕ) (a : ℝ) (w : ℂ) : ℝ := (‖w‖ ^ 2) ^ k * rexp (-a * ‖w‖ ^ 2)
theorem rad_mul (k l a b w) : rad k a w * rad l b w = rad (k+l) (a+b) w := by
  simp only [rad, neg_add, add_mul, exp_add]; /-> ⊢ (‖w‖ ^ 2) ^ k * rexp (-a * ‖w‖ ^ 2) * ((‖w‖ ^ 2) ^ l * rexp (-b * ‖w‖ ^ 2)) = (‖w‖ ^ 2) ^ (k + l) * (rexp (-a * ‖w‖ ^ 2) * rexp (-b * ‖w‖ ^ 2)) -/ ring
theorem Yrad (u k a w) : Y u w * rad k a w = (ze u * mon (mo u + k) k a w).re := by
  rw [Y, ← Complex.re_mul_ofReal]; congr 1
  --> ⊢ ze u * w ^ mo u * ↑(rad k a w) = ze u * mon (mo u + k) k a w
  simp only [rad, mon]; push_cast; rw [← Complex.mul_conj']; /-> ⊢ ze u * w ^ mo u * ((w * (starRingEnd ℂ) w) ^ k * Complex.exp (-↑a * (w * (starRingEnd ℂ) w))) = ze u * (w ^ (mo u + k) * (starRingEnd ℂ) w ^ k * Complex.exp (-↑a * (w * (starRingEnd ℂ) w))) -/ ring
theorem int_re {f : ℂ → ℂ} (h : Integrable f) : ∫ w, (f w).re = (∫ w, f w).re := integral_re h
theorem YY {a : ℝ} (h : 0 < a) (u v k : ℕ) : Integrable (fun w => Y u w * Y v w * rad k a w) ∧
    ∫ w, Y u w * Y v w * rad k a w = if u = v then xmom (mo u) k a else 0 := by
  have e (w) : Y u w * Y v w * rad k a w = (ze u * ze v / 2 * mon (mo u + mo v + k) k a w + ze u * conj (ze v) / 2 * mon (mo u + k) (mo v + k) a w).re := by
    rw [mul_right_comm, Yrad, ← Complex.re_mul_ofReal, Y, Complex.re_eq_add_conj]; congr 1
    --> ⊢ ze u * mon (mo u + k) k a w * ((ze v * w ^ mo v + (starRingEnd ℂ) (ze v * w ^ mo v)) / 2) = … + …
    simp only [mon, map_mul, map_pow]; /-> ⊢ ze u * (w ^ (mo u + k) * (starRingEnd ℂ) w ^ k * ↑(rexp (-a * ‖w‖ ^ 2))) * ((ze v * w ^ mo v + (starRingEnd ℂ) (ze v) * (starRingEnd ℂ) w ^ mo v) / 2) = ze u * ze v / 2 * (w ^ (mo u + mo v + k) * (starRingEnd ℂ) w ^ k * ↑(rexp (-a * ‖w‖ ^ 2))) + ze u * (starRingEnd ℂ) (ze v) / 2 * (w ^ (mo u + k) * (starRingEnd ℂ) w ^ (mo v + k) * ↑(rexp (-a * ‖w‖ ^ 2))) -/ ring
  have i (c : ℂ) (p q) := (mon_int h p q).const_mul c
  --> i : ∀ (c : ℂ) (p q : ℕ), Integrable (fun x => c * mon p q a x) volume
  simp only [e]
  --> ⊢ Integrable (fun w => (ze u * ze v / 2 * mon (mo u + mo v + k) k a w + ze u * (starRingEnd ℂ) (ze v) / 2 * mon (mo u + k) (mo v + k) a w).re) volume ∧ ∫ (w : ℂ), (ze u * ze v / 2 * mon (mo u + mo v + k) k a w + ze u * (starRingEnd ℂ) (ze v) / 2 * mon (mo u + k) (mo v + k) a w).re = …
  refine ⟨((i _ _ _).add (i _ _ _)).re, ?_⟩
  --> ⊢ ∫ (w : ℂ), (ze u * ze v / 2 * mon (mo u + mo v + k) k a w + ze u * (starRingEnd ℂ) (ze v) / 2 * mon (mo u + k) (mo v + k) a w).re = if u = v then xmom (mo u) k a else 0
  rw [int_re (by exact (i _ _ _).add (i _ _ _)), integral_add (i _ _ _) (i _ _ _), integral_const_mul, integral_const_mul, mon_eq h, mon_eq h]
  --> ⊢ ((ze u * ze v / 2 * if mo u + mo v + k = k then ↑(π * ↑(mo u + mo v + k).factorial / a ^ (mo u + mo v + k + 1)) else 0) + ze u * (starRingEnd ℂ) (ze v) / 2 * if mo u + k = mo v + k then ↑(π * ↑(mo u + k).factorial / a ^ (mo u + k + 1)) else 0).re = …
  simp only [Complex.add_re, ← Complex.ofReal_zero, ← apply_ite Complex.ofReal, Complex.re_mul_ofReal, xmom, ze]
  split_ifs <;> first | (exfalso; unfold mo at *; omega) | (simp; done) | (simp; ring1) | skip
  --> h✝⁵ : (u - 1) % 2 = 0;  h✝⁴ : (v - 1) % 2 = 0;  h✝³ : mo u + mo v + k = k;  h✝² : mo u + k = mo v + k
  --> h✝¹ : u = v;  h✝ : mo u = 0
  --> ⊢ (1 * 1 / 2).re * … + (1 * (starRingEnd ℂ) 1 / 2).re * … = π * ↑(mo u + k).factorial / a ^ (mo u + k + 1)
  all_goals simp [show mo u = 0 by omega, show mo v = 0 by omega]; ring
theorem shift_mon {s : ℝ} (h : 0 < s) (m l : ℕ) (c : ℂ) :
    Integrable (fun w => (w + c) ^ (m+l) * conj (w + c) ^ l * (rexp (-s * ‖w‖^2) : ℝ)) ∧
    ∫ w, (w + c) ^ (m+l) * conj (w + c) ^ l * (rexp (-s * ‖w‖^2) : ℝ) =
    ∑ j ∈ range (l+1), c ^ m * (((m+l).choose j * l.choose j * (π * j.factorial / s ^ (j+1)) * (‖c‖^2) ^ (l-j) : ℝ) : ℂ) := by
  have e (w) : (w + c) ^ (m+l) * conj (w + c) ^ l * (rexp (-s * ‖w‖^2) : ℝ) = ∑ j ∈ range (l+1), ∑ i ∈ range (m+l+1),
      (c ^ (m+l-i) * conj c ^ (l-j) * (m+l).choose i * l.choose j) * mon i j s w := by
    rw [map_add, add_pow, add_pow, sum_mul_sum, sum_comm]; simp only [sum_mul]
    --> ⊢ ∑ x ∈ range (l + 1), ∑ i ∈ range (m + l + 1), w ^ i * c ^ (m + l - i) * ↑((m + l).choose i) * ((starRingEnd ℂ) w ^ x * (starRingEnd ℂ) c ^ (l - x) * ↑(l.choose x)) * ↑(rexp (-s * ‖w‖ ^ 2)) = …
    exact sc fun _ _ => sc fun _ _ => by unfold mon; /-> x✝² : x✝³ < l + 1;  x✝ : x✝¹ < m + l + 1  ⊢ w ^ x✝¹ * c ^ (m + l - x✝¹) * ↑((m + l).choose x✝¹) * ((starRingEnd ℂ) w ^ x✝³ * (starRingEnd ℂ) c ^ (l - x✝³) * ↑(l.choose x✝³)) * ↑(rexp (-s * ‖w‖ ^ 2)) = c ^ (m + l - x✝¹) * (starRingEnd ℂ) c ^ (l - x✝³) * ↑((m + l).choose x✝¹) * ↑(l.choose x✝³) * (w ^ x✝¹ * (starRingEnd ℂ) w ^ x✝³ * ↑(rexp (-s * ‖w‖ ^ 2))) -/ ring
  have i (c : ℂ) (p q) := (mon_int h p q).const_mul c
  --> i : ∀ (c : ℂ) (p q : ℕ), Integrable (fun x => c * mon p q s x) volume
  simp only [e]
  --> ⊢ Integrable (fun w => ∑ j ∈ range (l + 1), ∑ i ∈ range (m + l + 1), c ^ (m + l - i) * (starRingEnd ℂ) c ^ (l - j) * ↑((m + l).choose i) * ↑(l.choose j) * mon i j s w) volume ∧ ∫ (w : ℂ), ∑ j ∈ range (l + 1), ∑ i ∈ range (m + l + 1), c ^ (m + l - i) * (starRingEnd ℂ) c ^ (l - j) * ↑((m + l).choose i) * ↑(l.choose j) * mon i j s w = …
  refine ⟨integrable_finsetSum _ fun _ _ => integrable_finsetSum _ fun _ _ => i .., ?_⟩
  --> ⊢ ∫ (w : ℂ), ∑ j ∈ range (l + 1), ∑ i ∈ range (m + l + 1), c ^ (m + l - i) * (starRingEnd ℂ) c ^ (l - j) * ↑((m + l).choose i) * ↑(l.choose j) * mon i j s w = ∑ j ∈ range (l + 1), c ^ m * ↑(↑((m + l).choose j) * ↑(l.choose j) * (π * ↑j.factorial / s ^ (j + 1)) * (‖c‖ ^ 2) ^ (l - j))
  rw [integral_finsetSum _ fun _ _ => integrable_finsetSum _ fun _ _ => i ..]
  --> ⊢ ∑ i ∈ range (l + 1), ∫ (a : ℂ), ∑ i_1 ∈ range (m + l + 1), c ^ (m + l - i_1) * (starRingEnd ℂ) c ^ (l - i) * ↑((m + l).choose i_1) * ↑(l.choose i) * mon i_1 i s a = …
  refine sc fun j hj => ?_
  --> j : ℕ;  hj : j < l + 1
  --> ⊢ ∫ (a : ℂ), ∑ i ∈ range (m + l + 1), c ^ (m + l - i) * (starRingEnd ℂ) c ^ (l - j) * ↑((m + l).choose i) * ↑(l.choose j) * mon i j s a = …
  rw [integral_finsetSum _ fun _ _ => i ..]
  --> ⊢ ∑ i ∈ range (m + l + 1), ∫ (a : ℂ), … = …
  simp only [integral_const_mul, mon_eq h, mul_ite, mul_zero, sum_ite_eq', mem_range]
  --> ⊢ (if j < m + l + 1 then c ^ (m + l - j) * (starRingEnd ℂ) c ^ (l - j) * ↑((m + l).choose j) * ↑(l.choose j) * ↑(π * ↑j.factorial / s ^ (j + 1)) else 0) = …
  rw [if_pos (by omega), show m+l-j = m+(l-j) by omega]; push_cast; rw [← Complex.mul_conj']; /-> ⊢ c ^ (m + (l - j)) * (starRingEnd ℂ) c ^ (l - j) * ↑((m + l).choose j) * ↑(l.choose j) * (↑π * ↑j.factorial / ↑s ^ (j + 1)) = c ^ m * (↑((m + l).choose j) * ↑(l.choose j) * (↑π * ↑j.factorial / ↑s ^ (j + 1)) * (c * (starRingEnd ℂ) c) ^ (l - j)) -/ ring
theorem inner_xy {b g : ℝ} (h : 0 < b + g) (v l : ℕ) (w : ℂ) :
    ∫ z, Y v z * rad l b z * rexp (-g * ‖w - z‖^2) = ∑ j ∈ range (l+1),
      ((mo v+l).choose j * l.choose j * (π * j.factorial / (b+g) ^ (j+1)) * (g/(b+g)) ^ (mo v + 2*(l-j))) * (Y v w * rad (l-j) (b * (g/(b+g))) w) := by
  set t := g/(b+g) with ht
  --> ⊢ … = ∑ j ∈ range (l + 1), … * t ^ (mo v + 2 * (l - j)) * (Y v w * rad (l - j) (b * t) w)
  have H := shift_mon h (mo v) l (t * w)
  --> H : Integrable (fun w_1 => (w_1 + ↑t * w) ^ (mo v + l) * (starRingEnd ℂ) (w_1 + ↑t * w) ^ l * ↑(rexp (-(b + g) * ‖w_1‖ ^ 2))) volume ∧ ∫ (w_1 : ℂ), (w_1 + ↑t * w) ^ (mo v + l) * (starRingEnd ℂ) (w_1 + ↑t * w) ^ l * ↑(rexp (-(b + g) * ‖w_1‖ ^ 2)) = ∑ j ∈ range (l + 1), (↑t * w) ^ mo v * ↑(↑((mo v + l).choose j) * ↑(l.choose j) * (π * ↑j.factorial / (b + g) ^ (j + 1)) * (‖↑t * w‖ ^ 2) ^ (l - j))
  rw [← integral_add_right_eq_self _ (t * w : ℂ), ic (g := fun z => (ze v * ((z + t*w) ^ (mo v+l) * conj (z + t*w) ^ l * (rexp (-(b+g) * ‖z‖^2) : ℝ))).re * rexp (-(b*t) * ‖w‖^2)),
    integral_mul_const, int_re (H.1.const_mul _), integral_const_mul, H.2, mul_sum, Complex.re_sum, sum_mul]
  --> ⊢ ∑ i ∈ range (l + 1), (ze v * ((↑t * w) ^ mo v * ↑(↑((mo v + l).choose i) * ↑(l.choose i) * (π * ↑i.factorial / (b + g) ^ (i + 1)) * (‖↑t * w‖ ^ 2) ^ (l - i)))).re * rexp (-(b * t) * ‖w‖ ^ 2) = …
  · refine sc fun j _ => ?_
    --> j : ℕ;  x✝ : j < l + 1
    --> ⊢ (ze v * ((↑t * w) ^ mo v * ↑(… * (‖↑t * w‖ ^ 2) ^ (l - j)))).re * rexp (-(b * t) * ‖w‖ ^ 2) = ↑((mo v + l).choose j) * ↑(l.choose j) * (π * ↑j.factorial / (b + g) ^ (j + 1)) * t ^ (mo v + 2 * (l - j)) * (Y v w * rad (l - j) (b * t) w)
    rw [← mul_assoc, Complex.re_mul_ofReal, mul_pow, mul_left_comm (ze v), ← Complex.ofReal_pow, Complex.re_ofReal_mul]
    --> ⊢ t ^ mo v * (ze v * w ^ mo v).re * … * rexp (-(b * t) * ‖w‖ ^ 2) = …
    simp only [Y, rad, norm_mul, mul_pow, Complex.norm_real, norm_eq_abs, sq_abs]; /-> ⊢ t ^ mo v * (ze v * w ^ mo v).re * (… * ((t ^ 2) ^ (l - j) * (‖w‖ ^ 2) ^ (l - j))) * rexp (-(b * t) * ‖w‖ ^ 2) = … * ((ze v * w ^ mo v).re * ((‖w‖ ^ 2) ^ (l - j) * rexp (-(b * t) * ‖w‖ ^ 2))) -/ ring
  --> ⊢ ∀ (x : ℂ), Y v (x + ↑t * w) * rad l b (x + ↑t * w) * rexp (-g * ‖w - (x + ↑t * w)‖ ^ 2) = (ze v * ((x + ↑t * w) ^ (mo v + l) * (starRingEnd ℂ) (x + ↑t * w) ^ l * ↑(rexp (-(b + g) * ‖x‖ ^ 2)))).re * rexp (-(b * t) * ‖w‖ ^ 2)
  intro z
  --> z : ℂ
  --> ⊢ Y v (z + ↑t * w) * rad l b (z + ↑t * w) * rexp (-g * ‖w - (z + ↑t * w)‖ ^ 2) = (ze v * ((z + ↑t * w) ^ (mo v + l) * (starRingEnd ℂ) (z + ↑t * w) ^ l * ↑(rexp (-(b + g) * ‖z‖ ^ 2)))).re * rexp (-(b * t) * ‖w‖ ^ 2)
  simp only [Yrad, mon, ← mul_assoc, Complex.re_mul_ofReal]
  --> ⊢ (ze v * (z + ↑t * w) ^ (mo v + l) * (starRingEnd ℂ) (z + ↑t * w) ^ l).re * rexp (-b * ‖z + ↑t * w‖ ^ 2) * rexp (-g * ‖w - (z + ↑t * w)‖ ^ 2) = (ze v * (z + ↑t * w) ^ (mo v + l) * (starRingEnd ℂ) (z + ↑t * w) ^ l).re * rexp (-(b + g) * ‖z‖ ^ 2) * rexp (-(b * t) * ‖w‖ ^ 2)
  rw [mul_assoc, mul_assoc _ (rexp _), ← exp_add, ← exp_add]; congr 2
  --> ⊢ -b * ‖z + ↑t * w‖ ^ 2 + -g * ‖w - (z + ↑t * w)‖ ^ 2 = -(b + g) * ‖z‖ ^ 2 + -(b * t) * ‖w‖ ^ 2
  simp only [Complex.sq_norm, Complex.normSq_apply, Complex.add_re, Complex.add_im, Complex.sub_re, Complex.sub_im, Complex.re_ofReal_mul, Complex.im_ofReal_mul]
  --> ⊢ -b * ((z.re + t * w.re) * (z.re + t * w.re) + (z.im + t * w.im) * (z.im + t * w.im)) + -g * ((w.re - (z.re + t * w.re)) * (w.re - (z.re + t * w.re)) + (w.im - (z.im + t * w.im)) * (w.im - (z.im + t * w.im))) = -(b + g) * (z.re * z.re + z.im * z.im) + -(b * t) * (w.re * w.re + w.im * w.im)
  rw [ht]; field_simp; /-> ⊢ -(b * ((z.re * (b + g) + g * w.re) ^ 2 + ((b + g) * z.im + g * w.im) ^ 2)) + -(g * (((b + g) * w.re - (z.re * (b + g) + g * w.re)) ^ 2 + ((b + g) * w.im - ((b + g) * z.im + g * w.im)) ^ 2)) = (b + g) * (-((b + g) ^ 2 * (z.re ^ 2 + z.im ^ 2)) + -(b * g * (w.re ^ 2 + w.im ^ 2))) -/ ring
theorem outer_xy {a b g : ℝ} (ha : 0 < a) (hb : 0 < b) (hg : 0 ≤ g) (u v k l : ℕ) :
    ∫ w, Y u w * rad k a w * ∫ z, Y v z * rad l b z * rexp (-g * ‖w - z‖^2) = if u = v then xy2 (mo u) k l a b g else 0 := by
  have p : 0 < a + b * (g/(b+g)) := by positivity
  have e (c : ℝ) (w j d) : Y u w * rad k a w * (c * (Y v w * rad j d w)) = c * (Y u w * Y v w * rad (k+j) (a+d) w) := by rw [← rad_mul]; /-> ⊢ Y u w * rad k a w * (c * (Y v w * rad j d w)) = c * (Y u w * Y v w * (rad k a w * rad j d w)) -/ ring
  simp only [inner_xy (show 0 < b+g by positivity), mul_sum, e]
  --> ⊢ ∫ (w : ℂ), ∑ x ∈ range (l + 1), ↑((mo v + l).choose x) * ↑(l.choose x) * (π * ↑x.factorial / (b + g) ^ (x + 1)) * (g / (b + g)) ^ (mo v + 2 * (l - x)) * (Y u w * Y v w * rad (k + (l - x)) (a + b * (g / (b + g))) w) = …
  rw [integral_finsetSum _ fun _ _ => (YY p ..).1.const_mul _]
  --> ⊢ ∑ i ∈ range (l + 1), ∫ (a_1 : ℂ), ↑((mo v + l).choose i) * ↑(l.choose i) * (π * ↑i.factorial / (b + g) ^ (i + 1)) * (g / (b + g)) ^ (mo v + 2 * (l - i)) * (Y u a_1 * Y v a_1 * rad (k + (l - i)) (a + b * (g / (b + g))) a_1) = …
  simp only [integral_const_mul, (YY p _ _ _).2]
  --> ⊢ (∑ x ∈ range (l + 1), ↑((mo v + l).choose x) * ↑(l.choose x) * (π * ↑x.factorial / (b + g) ^ (x + 1)) * (g / (b + g)) ^ (mo v + 2 * (l - x)) * if u = v then xmom (mo u) (k + (l - x)) (a + b * (g / (b + g))) else 0) = …
  split_ifs with h
  --> h : u = v  ⊢ ∑ x ∈ range (l + 1), … * … = xy2 (mo u) k l a b g
  · subst h; /-> e : ∀ (c : ℝ) (w : ℂ) (j : ℕ) (d : ℝ), Y u w * rad k a w * (c * (Y u w * rad j d w)) = c * (Y u w * Y u w * rad (k + j) (a + d) w)  ⊢ ∑ x ∈ range (l + 1), ↑((mo u + l).choose x) * ↑(l.choose x) * … * (g / (b + g)) ^ (mo u + 2 * (l - x)) * … = xy2 (mo u) k l a b g -/ rfl
  --> h : ¬u = v  ⊢ ∑ x ∈ range (l + 1), … * 0 = 0
  · simp
def gz (b c z : ℝ) : ℝ := rexp (-b * (z - c)^2)
theorem gz_mul {p q : ℝ} (h : 0 < p + q) (c d z : ℝ) : gz p c z * gz q d z = rexp (-(p*q/(p+q)) * (c-d)^2) * gz (p+q) ((p*c+q*d)/(p+q)) z := by
  simp only [gz, ← exp_add]; congr 1; field_simp; ring
theorem gz_int {p q : ℝ} (h : 0 < p + q) (c d : ℝ) : ∫ z, gz p c z * gz q d z = rexp (-(p*q/(p+q)) * (c-d)^2) * √(π/(p+q)) := by
  simp only [gz_mul h, integral_const_mul]
  --> ⊢ … * ∫ (a : ℝ), gz (p + q) ((p * c + q * d) / (p + q)) a = rexp (-(p * q / (p + q)) * (c - d) ^ 2) * √(π / (p + q))
  unfold gz; /-> ⊢ … * ∫ (a : ℝ), rexp (-(p + q) * (a - (p * c + q * d) / (p + q)) ^ 2) = … -/ rw [integral_sub_right_eq_self (fun z => rexp (-(p+q) * z^2)), integral_gaussian]
theorem outer_z {a b g : ℝ} (ha : 0 < a) (hb : 0 < b) (hg : 0 ≤ g) (c d : ℝ) :
    ∫ z, gz a c z * ∫ y, gz g z y * gz b d y = zz2 a b (c-d) g := by
  simp only [gz_int (show 0 < g+b by positivity), ← mul_assoc, integral_mul_const]
  --> ⊢ (∫ (a_1 : ℝ), gz a c a_1 * rexp (-(g * b / (g + b)) * (a_1 - d) ^ 2)) * √(π / (g + b)) = zz2 a b (c - d) g
  erw [gz_int (by positivity)]
  --> ⊢ rexp (-(a * (g * b / (g + b)) / (a + g * b / (g + b))) * (c - d) ^ 2) * √(π / (a + g * b / (g + b))) * √(π / (g + b)) = zz2 a b (c - d) g
  simp only [zz2]
  --> ⊢ … = π / √(a * b + (a + b) * g) * rexp (-(a * b * g / (a * b + (a + b) * g) * ((c - d) * (c - d))))
  rw [mul_assoc, mul_comm]; congr 1
  --> ⊢ √(π / (a + g * b / (g + b))) * √(π / (g + b)) = π / √(a * b + (a + b) * g)
  · rw [← sqrt_mul (by positivity), show π / (a + g*b/(g+b)) * (π/(g+b)) = π^2/(a*b+(a+b)*g) by field_simp; ring, sqrt_div (by positivity), sqrt_sq pi_pos.le]
  --> ⊢ rexp (-(a * (g * b / (g + b)) / (a + g * b / (g + b))) * (c - d) ^ 2) = rexp (-(a * b * g / (a * b + (a + b) * g) * ((c - d) * (c - d))))
  · congr 1; field_simp; /-> ⊢ -(g * (c - d) ^ 2 * (a * b + g * (a + b))) = -(g * (a * (g + b) + g * b) * (c - d) ^ 2) -/ ring
def za (u v p c z : ℝ) : ℝ := (u + v * (z-c)^2) * gz p c z
theorem za_int {p q : ℝ} (h : 0 < p + q) (u v c U V d : ℝ) : Integrable (fun z => za u v p c z * za U V q d z) ∧
    ∫ z, za u v p c z * za U V q d z = zat u v p c U V q d := by
  open QM.Gaussian in
  have e (z) : za u v p c z * za U V q d z = ∑ i ∈ range 2, ∑ j ∈ range 2, ((if i = 0 then u else v) * (if j = 0 then U else V)) * (line p c (2*i) z * line q d (2*j) z) := by
    simp [sum_range_succ, za, gz, line]; ring
  have i (k : ℝ) (i j) := (Gaussian.integrable_line_mul (A := c) (B := d) (i := i) (j := j) h).const_mul k
  --> i : ∀ (k : ℝ) (i j : ℕ), Integrable (fun x => k * (Gaussian.line p c i x * Gaussian.line q d j x)) volume
  simp only [e]
  --> ⊢ Integrable (fun z => ∑ i ∈ range 2, ∑ j ∈ range 2, ((if i = 0 then u else v) * if j = 0 then U else V) * (Gaussian.line p c (2 * i) z * Gaussian.line q d (2 * j) z)) volume ∧ ∫ (z : ℝ), ∑ i ∈ range 2, ∑ j ∈ range 2, ((if i = 0 then u else v) * if j = 0 then U else V) * (Gaussian.line p c (2 * i) z * Gaussian.line q d (2 * j) z) = zat u v p c U V q d
  refine ⟨integrable_finsetSum _ fun _ _ => integrable_finsetSum _ fun _ _ => i .., ?_⟩
  --> ⊢ ∫ (z : ℝ), ∑ i ∈ range 2, ∑ j ∈ range 2, ((if i = 0 then u else v) * if j = 0 then U else V) * (Gaussian.line p c (2 * i) z * Gaussian.line q d (2 * j) z) = zat u v p c U V q d
  rw [integral_finsetSum _ fun _ _ => integrable_finsetSum _ fun _ _ => i .., sc fun _ _ => integral_finsetSum _ fun _ _ => i ..]
  --> ⊢ ∑ i ∈ range 2, ∑ i_1 ∈ range 2, ∫ (a : ℝ), ((if i = 0 then u else v) * if i_1 = 0 then U else V) * (Gaussian.line p c (2 * i) a * Gaussian.line q d (2 * i_1) a) ∂volume = zat u v p c U V q d
  simp only [integral_const_mul, Gaussian.line_overlap h, qm_overlap, qm_product, zat, zpo]
  rw [show -(p * (q*(d-c)/(p+q)) * (d-c)) = -(p*q/(p+q)) * (c-d)^2 by ring, show q*(d-c)/(p+q) - (d-c) = p*(c-d)/(p+q) by field_simp; /-> ⊢ (d - c) * (q - (p + q)) = p * (c - d) -/ ring]
  generalize q*(d-c)/(p+q) = a; generalize p*(c-d)/(p+q) = b; generalize 1/(2*(p+q)) = k
  --> a b k : ℝ
  --> ⊢ ∑ x ∈ range 2, ∑ x_1 ∈ range 2, ((if x = 0 then u else v) * if x_1 = 0 then U else V) * (rexp (-(p * q / (p + q)) * (c - d) ^ 2) * qm_expansion (2 * x) (2 * x_1) 0 k a b * √(π / (p + q))) = √(π / (p + q)) * rexp (-(p * q / (p + q)) * (c - d) ^ 2) * if v = 0 ∧ V = 0 then u * U else u * U + u * V * (b * b + k) + v * U * (a * a + k) + v * V * (a * a * b * b + k * (a * a + b * b + 4 * a * b) + 3 * k * k)
  generalize rexp _ = E; generalize √_ = S
  --> E S : ℝ  ⊢ ∑ x ∈ range 2, ∑ x_1 ∈ range 2, … * (E * … * S) = S * E * …
  have z0 (t) : qm_expansion 0 0 t k a b = if t = 0 then 1 else 0 := by rw [qm_expansion]; /-> ⊢ (if 0 + 0 < t then 0 else if 0 > 0 then (if t = 0 then 0 else k * qm_expansion (0 - 1) 0 (t - 1) k a b) + a * qm_expansion (0 - 1) 0 t k a b + ↑(t + 1) * qm_expansion (0 - 1) 0 (t + 1) k a b else if 0 > 0 then (if t = 0 then 0 else k * qm_expansion 0 (0 - 1) (t - 1) k a b) + b * qm_expansion 0 (0 - 1) t k a b + ↑(t + 1) * qm_expansion 0 (0 - 1) (t + 1) k a b else 1) = if t = 0 then 1 else 0 -/ cases t <;> simp
  split_ifs with z
  --> z : v = 0 ∧ V = 0  ⊢ … = S * E * (u * U)
  · simp [z.1, z.2, sum_range_succ, Gaussian.expansion_left, Gaussian.expansion_right, Gaussian.raise, z0]; /-> ⊢ u * U * (E * S) = S * E * (u * U) -/ ring
  --> z : ¬(v = 0 ∧ V = 0)  ⊢ … = S * E * (… + …)
  · simp [sum_range_succ, Gaussian.expansion_left, Gaussian.expansion_right, Gaussian.raise, z0]; /-> ⊢ u * U * (E * S) + u * V * (E * (b * b + k) * S) + (v * U * (E * (a * a + k) * S) + v * V * (E * (a * (a * (b * b + k) + (k * b + b * k)) + (k * (b * b + k) + a * (k * b + b * k) + (1 + 1) * (k * k))) * S)) = … -/ ring
theorem ncw (x : Space) : ‖cw x‖^2 = x 0 ^2 + x 1 ^2 := by rw [Complex.sq_norm]; simp [cw, sq]
theorem nsq (x : Space) : ‖x‖^2 = x 0 ^2 + x 1 ^2 + x 2 ^2 := by simp [EuclideanSpace.norm_sq_eq, Fin.sum_univ_three]
def Hm (z : ℂ) (m : ℕ) (x : Space) : ℝ := (z * cw x ^ m).re
theorem Hm_succ (z m) : Hm z (m+1) = fun x => x 0 * Hm z m x + x 1 * Hm (z * Complex.I) m x := by
  ext x; simp only [Hm, pow_succ]; generalize cw x ^ m = y; simp [cw]; ring
theorem Hm_zero (z) : Hm z 0 = fun _ => z.re := by ext; /-> x✝ : Space  ⊢ Hm z 0 x✝ = z.re -/ simp [Hm]
@[fun_prop] theorem Hm_t (z m) : Tempered (Hm z m) := by
  induction m generalizing z with
  --> ⊢ Tempered (Hm z 0)
  | zero => rw [Hm_zero]; /-> ⊢ Tempered fun x => z.re -/ fun_prop
  --> ih : ∀ (z : ℂ), Tempered (Hm z m)  ⊢ Tempered (Hm z (m + 1))
  | succ m ih => rw [Hm_succ]; /-> ⊢ Tempered fun x => x.ofLp 0 * Hm z m x + x.ofLp 1 * Hm (z * Complex.I) m x -/ fun_prop
@[fun_prop] theorem Hm_c (z m) {k} : ContDiff ℝ k (Hm z m) := by
  induction m generalizing z with
  --> ⊢ ContDiff ℝ k (Hm z 0)
  | zero => rw [Hm_zero]; /-> ⊢ ContDiff ℝ k fun x => z.re -/ fun_prop
  --> ih : ∀ (z : ℂ), ContDiff ℝ k (Hm z m)  ⊢ ContDiff ℝ k (Hm z (m + 1))
  | succ m ih => rw [Hm_succ]; /-> ⊢ ContDiff ℝ k fun x => x.ofLp 0 * Hm z m x + x.ofLp 1 * Hm (z * Complex.I) m x -/ fun_prop
@[fun_prop] theorem Hm_d (z m) : Differentiable ℝ (Hm z m) := (Hm_c z m (k := 1)).differentiable (by simp)
theorem Hm_pd (z m v x) : pd v (Hm z m) x = Hm (z * m * cw v) (m-1) x := by
  refine pd_of_line (by fun_prop) ?_
  --> ⊢ HasDerivAt (fun t => Hm z m (x + t • v)) (Hm (z * ↑m * cw v) (m - 1) x) 0
  have := (((((hasDerivAt_id' ((0:ℝ):ℂ)).mul_const (cw v)).const_add (cw x)).fun_pow m).const_mul z).real_of_complex
  --> this : HasDerivAt (fun x_1 => (z * (cw x + ↑x_1 * cw v) ^ m).re) (z * (↑m * (cw x + ↑0 * cw v) ^ (m - 1) * (1 * cw v))).re 0
  have e (t : ℝ) : cw (x + t • v) = cw x + t * cw v := by apply Complex.ext <;> simp [cw]
  simp only [Hm, e]
  --> ⊢ HasDerivAt (fun t => (z * (cw x + ↑t * cw v) ^ m).re) (z * ↑m * cw v * cw x ^ (m - 1)).re 0
  refine this.congr_deriv ?_
  --> ⊢ (z * (↑m * (cw x + ↑0 * cw v) ^ (m - 1) * (1 * cw v))).re = (z * ↑m * cw v * cw x ^ (m - 1)).re
  congr 1; simp; /-> ⊢ z * (↑m * cw x ^ (m - 1) * cw v) = z * ↑m * cw v * cw x ^ (m - 1) -/ ring
def dens (u k : ℕ) (a b c : ℝ) (x : Space) : ℝ := Y u (cw x) * rad k a (cw x) * gz b c (x 2)
theorem dens_eq (u k a b c) : dens u k a b c = fun x => Hm (ze u) (mo u) x * (x 0^2+x 1^2)^k * rexp (-a*(x 0^2+x 1^2) + -b*(x 2-c)^2) := by
  ext x; simp only [dens, rad, gz, ncw, exp_add, Hm, Y]; /-> x : Space  ⊢ (ze u * cw x ^ mo u).re * ((x.ofLp 0 ^ 2 + x.ofLp 1 ^ 2) ^ k * rexp (-a * (x.ofLp 0 ^ 2 + x.ofLp 1 ^ 2))) * rexp (-b * (x.ofLp 2 - c) ^ 2) = (ze u * cw x ^ mo u).re * (x.ofLp 0 ^ 2 + x.ofLp 1 ^ 2) ^ k * (rexp (-a * (x.ofLp 0 ^ 2 + x.ofLp 1 ^ 2)) * rexp (-b * (x.ofLp 2 - c) ^ 2)) -/ ring
theorem dens_trial {a b : ℝ} (ha : 0 < a) (hb : 0 < b) (u k c) : Trial (dens u k a b c) := by
  have : Trial fun x : Space => rexp (-a*(x 0^2+x 1^2) + -b*(x 2-c)^2) := by
    refine Trial.exp_of_sq (a := min a (b/2)) (by fun_prop) (by positivity) (b*c^2) fun x => ?_
    --> x : Space
    --> ⊢ -a * (x.ofLp 0 ^ 2 + x.ofLp 1 ^ 2) + -b * (x.ofLp 2 - c) ^ 2 ≤ b * c ^ 2 - min a (b / 2) * ‖x‖ ^ 2
    rw [nsq]
    --> ⊢ … ≤ b * c ^ 2 - min a (b / 2) * (x.ofLp 0 ^ 2 + x.ofLp 1 ^ 2 + x.ofLp 2 ^ 2)
    nlinarith [mul_le_mul_of_nonneg_right (min_le_left a (b/2)) (show 0 ≤ x 0^2+x 1^2 by positivity),
      mul_le_mul_of_nonneg_right (min_le_right a (b/2)) (sq_nonneg (x 2)), mul_nonneg hb.le (sq_nonneg (x 2-2*c))]
  have h (f : Space → ℝ) (hf : Trial f) : Trial fun x => Hm (ze u) (mo u) x * (x 0^2+x 1^2)^k * f x := by fun_prop
  rw [dens_eq]; /-> ⊢ Trial fun x => Hm (ze u) (mo u) x * (x.ofLp 0 ^ 2 + x.ofLp 1 ^ 2) ^ k * rexp (-a * (x.ofLp 0 ^ 2 + x.ofLp 1 ^ 2) + -b * (x.ofLp 2 - c) ^ 2) -/ exact h _ this
theorem dens_lap (u a b c x) : -lap (dens u 0 a b c) x / 2 = (2*a*(mo u+1) - 2*a^2*‖cw x‖^2 + b - 2*b^2*(x 2-c)^2) * dens u 0 a b c x := by
  rw [dens_eq]; simp only [pow_zero, mul_one]
  --> ⊢ -lap (fun x => Hm (ze u) (mo u) x * rexp (-a * (x.ofLp 0 ^ 2 + x.ofLp 1 ^ 2) + -b * (x.ofLp 2 - c) ^ 2)) x / 2 = … * (Hm (ze u) (mo u) x * rexp (-a * (x.ofLp 0 ^ 2 + x.ofLp 1 ^ 2) + -b * (x.ofLp 2 - c) ^ 2))
  generalize ze u = z; generalize mo u = m
  --> z : ℂ;  m : ℕ
  --> ⊢ -lap (fun x => Hm z m x * …) x / 2 = (2 * a * (↑m + 1) - 2 * a ^ 2 * ‖cw x‖ ^ 2 + b - 2 * b ^ 2 * (x.ofLp 2 - c) ^ 2) * (Hm z m x * …)
  have e (k : Fin 3) : pd (unit k) (fun x => Hm z m x * rexp (-a*(x 0^2+x 1^2) + -b*(x 2-c)^2)) = fun x =>
      (Hm (z*m*cw (unit k)) (m-1) x + Hm z m x * (![-2*a,-2*a,-2*b] k * (x k - ![0,0,c] k))) * rexp (-a*(x 0^2+x 1^2) + -b*(x 2-c)^2) := by
    ext x
    --> ⊢ pd (unit k) (fun x => …) x = …
    simp (disch := fun_prop) only [pd_mul, pd_exp, pd_add, pd_sub, pd_pow, pd_const, pd_coord, Hm_pd]
    fin_cases k <;> simp <;> ring
  simp only [lap, e]
  --> ⊢ (-∑ x_1, pd (unit x_1) (fun x => (Hm (z * ↑m * cw (unit x_1)) (m - 1) x + Hm z m x * (![-2 * a, -2 * a, -2 * b] x_1 * (x.ofLp x_1 - ![0, 0, c] x_1))) * …) x) / 2 = …
  simp (disch := fun_prop) only [pd_mul, pd_exp, pd_add, pd_sub, pd_pow, pd_const, pd_coord, Hm_pd]
  have c0 : cw (unit 0) = 1 := by apply Complex.ext <;> simp [cw, QM.unit]
  have c1 : cw (unit 1) = Complex.I := by apply Complex.ext <;> simp [cw, QM.unit]
  have c2 : cw (unit 2) = 0 := by apply Complex.ext <;> simp [cw, QM.unit]
  have h1 : x 0 * Hm (z*m) (m-1) x + x 1 * Hm (z*m*Complex.I) (m-1) x = m * Hm z m x := by
    cases m with
    --> e : ∀ (k : Fin 3), (pd (unit k) fun x => Hm z 0 x * …) = fun x => (Hm (z * ↑0 * cw (unit k)) (0 - 1) x + Hm z 0 x * …) * …
    --> ⊢ x.ofLp 0 * Hm (z * ↑0) (0 - 1) x + x.ofLp 1 * Hm (z * ↑0 * Complex.I) (0 - 1) x = ↑0 * Hm z 0 x
    | zero => simp [Hm]
    --> e : ∀ (k : Fin 3), (pd (unit k) fun x => Hm z (m + 1) x * …) = fun x => (Hm (z * ↑(m + 1) * cw (unit k)) (m + 1 - 1) x + Hm z (m + 1) x * …) * …
    --> ⊢ x.ofLp 0 * Hm (z * ↑(m + 1)) (m + 1 - 1) x + x.ofLp 1 * Hm (z * ↑(m + 1) * Complex.I) (m + 1 - 1) x = ↑(m + 1) * Hm z (m + 1) x
    | succ m => rw [Hm_succ]; simp [Hm]; /-> ⊢ x.ofLp 0 * (z.re * (↑m + 1) * (cw x ^ m).re - z.im * (↑m + 1) * (cw x ^ m).im) + x.ofLp 1 * (-(z.im * (↑m + 1) * (cw x ^ m).re) - z.re * (↑m + 1) * (cw x ^ m).im) = (↑m + 1) * (x.ofLp 0 * (z.re * (cw x ^ m).re - z.im * (cw x ^ m).im) + x.ofLp 1 * (-(z.im * (cw x ^ m).re) - z.re * (cw x ^ m).im)) -/ ring
  have h2 (k : ℂ) (j) : Hm (z*m*Complex.I*k*Complex.I) j x = - Hm (z*m*k) j x := by simp [Hm]; /-> ⊢ (-(z.re * ↑m * k.re) + z.im * ↑m * k.im) * (cw x ^ j).re - (-(z.im * ↑m * k.re) - z.re * ↑m * k.im) * (cw x ^ j).im = (z.re * ↑m * k.im + z.im * ↑m * k.re) * (cw x ^ j).im - (z.re * ↑m * k.re - z.im * ↑m * k.im) * (cw x ^ j).re -/ ring
  have h3 (j) : Hm 0 j x = 0 := by simp [Hm]
  generalize rexp _ = E
  --> E : ℝ  ⊢ (long)
  simp [Fin.sum_univ_three, c0, c1, c2, h2, h3, ncw]
  linear_combination 2*a*E*h1
theorem dens_two {a b A B g : ℝ} (ha : 0 < a) (hb : 0 < b) (hA : 0 < A) (hB : 0 < B) (hg : 0 ≤ g) (u v k l c d) :
    ∫ x, ∫ y, dens u k a b c x * dens v l A B d y * rexp (-g * ‖x-y‖^2) = if u = v then xy2 (mo u) k l a A g * zz2 b B (c-d) g else 0 := by
  rw [← ite_zero_mul, ← outer_xy ha hA hg, ← outer_z hb hB hg, ← int_split]
  --> ⊢ … = ∫ (x : Space), (Y u (cw x) * rad k a (cw x) * ∫ (z : ℂ), Y v z * rad l A z * rexp (-g * ‖cw x - z‖ ^ 2)) * (gz b c (x.ofLp 2) * ∫ (y : ℝ), gz g (x.ofLp 2) y * gz B d y)
  refine ic fun x => ?_
  --> x : Space  ⊢ ∫ (y : Space), … = …
  rw [mul_mul_mul_comm, ← int_split, ← integral_const_mul]
  --> ⊢ … = ∫ (a_1 : Space), Y u (cw x) * rad k a (cw x) * gz b c (x.ofLp 2) * (Y v (cw a_1) * rad l A (cw a_1) * rexp (-g * ‖cw x - cw a_1‖ ^ 2) * (gz g (x.ofLp 2) (a_1.ofLp 2) * gz B d (a_1.ofLp 2)))
  refine ic fun y => ?_
  --> y : Space
  --> ⊢ … = … * (Y v (cw y) * rad l A (cw y) * rexp (-g * ‖cw x - cw y‖ ^ 2) * (gz g (x.ofLp 2) (y.ofLp 2) * gz B d (y.ofLp 2)))
  rw [show -g * ‖x-y‖^2 = -g * ‖cw (x-y)‖^2 + -g * (y 2-x 2)^2 by rw [nsq, ncw]; simp; ring, exp_add, show cw (x-y) = cw x - cw y from rfl]
  --> ⊢ dens u k a b c x * dens v l A B d y * (rexp (-g * ‖cw x - cw y‖ ^ 2) * rexp (-g * (y.ofLp 2 - x.ofLp 2) ^ 2)) = …
  simp only [dens, gz]; /-> ⊢ Y u (cw x) * rad k a (cw x) * rexp (-b * (x.ofLp 2 - c) ^ 2) * (Y v (cw y) * rad l A (cw y) * rexp (-B * (y.ofLp 2 - d) ^ 2)) * … = Y u (cw x) * rad k a (cw x) * rexp (-b * (x.ofLp 2 - c) ^ 2) * (… * (rexp (-g * (y.ofLp 2 - x.ofLp 2) ^ 2) * rexp (-B * (y.ofLp 2 - d) ^ 2))) -/ ring
set_option maxHeartbeats 2000000 in
theorem Y_mul {u v : ℕ} (hu : u < 9) (hv : v < 9) (w : ℂ) :
    Y u w * Y v w = ∑ t ∈ range 2, dcf u v t * (Y (dmu u v t) w * (‖w‖^2) ^ ((mo u + mo v - mo (dmu u v t))/2)) := by
  have e : ∀ u w, (Y u w : ℂ) = (ze u * w ^ mo u + conj (ze u) * conj w ^ mo u)/2 := fun u w => by rw [Y, Complex.re_eq_add_conj]; /-> hu : u✝ < 9  ⊢ (ze u * w ^ mo u + (starRingEnd ℂ) (ze u * w ^ mo u)) / 2 = (ze u * w ^ mo u + (starRingEnd ℂ) (ze u) * (starRingEnd ℂ) w ^ mo u) / 2 -/ simp
  apply Complex.ofReal_injective
  --> ⊢ ↑(Y u w * Y v w) = ↑(∑ t ∈ range 2, …)
  simp only [sum_range_succ, sum_range_zero]; push_cast; simp only [e, ← Complex.mul_conj']
  generalize conj w = z
  --> z : ℂ  ⊢ (long)
  interval_cases u <;> interval_cases v <;> norm_num [dcf, dmu, mo, ze] <;> grind [Complex.I_sq]
end W
end
end

-- Module Orb
def Orb.Facts : Prop :=
  (∀ «r» : ℕ, «r» < (Numerics.«NO») → (((Numerics.«omu» «r») < (9 : ℕ)) ∧ (((Numerics.«opl» «r») < (Numerics.«nlo» (Numerics.«mo» (Numerics.«omu» «r»)))) ∧ (((Numerics.«oof» (Numerics.«omu» «r»)) + (Numerics.«opl» «r»)) = «r»)))) ∧
  (∀ «b» : ℕ, «b» < (9 : ℕ) → (∀ «i» : ℕ, «i» < (Numerics.«nlo» (Numerics.«mo» «b»)) → ((((Numerics.«oof» «b») + «i») < (Numerics.«NO»)) ∧ (((Numerics.«omu» ((Numerics.«oof» «b») + «i»)) = «b») ∧ ((Numerics.«opl» ((Numerics.«oof» «b») + «i»)) = «i»))))) ∧
  (∀ «u» : ℕ, «u» < (9 : ℕ) → (∀ «i» : ℕ, «i» < (Numerics.«nlo» (Numerics.«mo» «u»)) → ((0 : ℝ) < (Numerics.«gW» (Numerics.«mo» «u») «i» «i»)))) ∧
  True
section
noncomputable section
namespace W
open QM Numerics Finset Real
theorem ea_pos (i) : 0 < ea i := by unfold ea; /-> ⊢ 0 < if 0 < dea i then dea i else 1 -/ split_ifs <;> simp [*]
theorem zb_pos (i) : 0 < zb i := by unfold zb; /-> ⊢ 0 < if 0 < deb (i % 400) then deb (i % 400) else 1 -/ split_ifs <;> simp [*]
def prim (u a z : ℕ) := dens u 0 (ea a) (zb z) (zc z)
@[fun_prop] theorem prim_t (u a z) : Trial (prim u a z) := dens_trial (ea_pos _) (zb_pos _) _ _ _
def ax (e : ℝ) : Space := !₂[0,0,e]
def gs (g e : ℝ) (x : Space) := rexp (-g * ‖x - ax e‖^2)
theorem gs_eq (g e x) : gs g e x = rad 0 g (cw x) * gz g e (x 2) := by
  simp only [gs, rad, gz, pow_zero, one_mul, ← exp_add, nsq, ncw]; congr 1; simp [ax]; /-> ⊢ -(g * (x.ofLp 0 ^ 2 + x.ofLp 1 ^ 2 + (x.ofLp 2 - e) ^ 2)) = -(g * (x.ofLp 0 ^ 2 + x.ofLp 1 ^ 2)) + -(g * (x.ofLp 2 - e) ^ 2) -/ ring
theorem gs_t {g : ℝ} (h : 0 ≤ g) (e) : Tempered (gs g e) :=
  Tempered.exp (by fun_prop) 0 fun x => by nlinarith [sq_nonneg ‖x-ax e‖]
theorem pov_eq {g : ℝ} (h : 0 ≤ g) (e u v a z b y) : ∫ x, gs g e x * prim u a z x * prim v b y x = if u = v then pov (mo u) g e a z b y else 0 := by
  have := ea_pos a; have := ea_pos b; have := zb_pos z; have := zb_pos y
  --> this✝² : 0 < ea a;  this✝¹ : 0 < ea b;  this✝ : 0 < zb z;  this : 0 < zb y
  rw [pov, ← ite_zero_mul, ← (YY (by positivity) u v 0).2, ← (za_int (by positivity) _ _ _ _ _ _).2, ← int_split]
  --> ⊢ … = ∫ (x : Space), Y u (cw x) * Y v (cw x) * rad 0 (ea a + g + ea b) (cw x) * (za (rexp (-(zb z * g / (zb z + g)) * (zc z - e) ^ 2)) 0 (zb z + g) ((zb z * zc z + g * e) / (zb z + g)) (x.ofLp 2) * za 1 0 (zb y) (zc y) (x.ofLp 2))
  refine ic fun x => ?_
  --> x : Space
  --> ⊢ gs g e x * prim u a z x * prim v b y x = Y u (cw x) * Y v (cw x) * rad 0 (ea a + g + ea b) (cw x) * (za (rexp (-(zb z * g / (zb z + g)) * (zc z - e) ^ 2)) 0 (zb z + g) ((zb z * zc z + g * e) / (zb z + g)) (x.ofLp 2) * za 1 0 (zb y) (zc y) (x.ofLp 2))
  simp only [za, zero_mul, add_zero]
  --> ⊢ … = … * (rexp … * gz (zb z + g) … (x.ofLp 2) * (1 * gz (zb y) (zc y) (x.ofLp 2)))
  rw [← gz_mul (by positivity), ← rad_mul 0 0, ← rad_mul 0 0, gs_eq]
  --> ⊢ rad 0 g (cw x) * gz g e (x.ofLp 2) * prim u a z x * prim v b y x = Y u (cw x) * Y v (cw x) * (rad 0 (ea a) (cw x) * rad 0 g (cw x) * rad 0 (ea b) (cw x)) * (gz (zb z) (zc z) (x.ofLp 2) * gz g e (x.ofLp 2) * (1 * gz (zb y) (zc y) (x.ofLp 2)))
  simp only [prim, dens]; /-> ⊢ rad 0 g (cw x) * gz g e (x.ofLp 2) * (Y u (cw x) * rad 0 (ea a) (cw x) * gz (zb z) (zc z) (x.ofLp 2)) * (Y v (cw x) * rad 0 (ea b) (cw x) * gz (zb y) (zc y) (x.ofLp 2)) = … -/ ring
def ob (u k : ℕ) (x : Space) := ∑ i ∈ range (lnp (mo u)), oc (mo u) k i * prim u (lia (mo u) i) (liz (mo u) i) x
@[fun_prop] theorem ob_t (u k) : Trial (ob u k) := by unfold ob; /-> ⊢ Trial fun x => ∑ i ∈ range (lnp (mo u)), oc (mo u) k i * prim u (lia (mo u) i) (liz (mo u) i) x -/ fun_prop
def orb (p : ℕ) := ob (omu p) (opl p)
@[fun_prop] theorem orb_t (p) : Trial (orb p) := ob_t _ _
theorem vg_nn (w) : 0 ≤ vg w := by unfold vg; /-> ⊢ 0 ≤ if w = 5 then 0 else if w < 2 then 0.1 else 0.2 -/ split_ifs <;> norm_num
def VV (w : ℕ) := gs (vg w) (ve w)
@[fun_prop] theorem VV_t (w) : Tempered (VV w) := gs_t (vg_nn w) _
theorem oV_eq (w p q) : ∫ x, VV w x * orb p x * orb q x = oV w p q := by
  simp only [orb, ob, mul_sum _ _ (VV w _), mul_left_comm (VV w _)]
  --> ⊢ ∫ (x : Space), (∑ x_1 ∈ range (lnp (mo (omu p))), oc (mo (omu p)) (opl p) x_1 * (VV w x * prim (omu p) (lia (mo (omu p)) x_1) (liz (mo (omu p)) x_1) x)) * ∑ i ∈ range (lnp (mo (omu q))), oc (mo (omu q)) (opl q) i * prim (omu q) (lia (mo (omu q)) i) (liz (mo (omu q)) i) x = oV w p q
  rw [integral_sum_mul_sum _ _ _ _ fun _ _ _ _ => by fun_prop]
  --> ⊢ ∑ i ∈ range (lnp (mo (omu p))), ∑ j ∈ range (lnp (mo (omu q))), (oc (mo (omu p)) (opl p) i * ∫ (x : Space), VV w x * prim (omu p) (lia (mo (omu p)) i) (liz (mo (omu p)) i) x * prim (omu q) (lia (mo (omu q)) j) (liz (mo (omu q)) j) x) * oc (mo (omu q)) (opl q) j = oV w p q
  simp only [VV, pov_eq (vg_nn w), oV, lS]
  split_ifs with h
  --> h : omu p = omu q  ⊢ (long)
  · rw [← h]
  --> h : ¬omu p = omu q
  --> ⊢ ∑ x ∈ range (lnp (mo (omu p))), ∑ x_1 ∈ range (lnp (mo (omu q))), oc (mo (omu p)) (opl p) x * 0 * oc (mo (omu q)) (opl q) x_1 = 0
  · simp
theorem opart (H : Orb.Facts) : Part NO 9 omu opl oof fun u => nlo (mo u) := ⟨H.1, H.2.1⟩
theorem orb_on (H : Orb.Facts) {p q} (hp : p < NO) (hq : q < NO) : ∫ x, orb p x * orb q x = kd p q := by
  have one (e x) : gs (vg 5) e x = 1 := by simp [gs, vg]
  obtain ⟨a,b,c⟩ := H.1 p hp
  --> a : omu p < 9;  b : opl p < nlo (mo (omu p));  c : oof (omu p) + opl p = p
  obtain ⟨-,b',c'⟩ := H.1 q hq
  --> b' : opl q < nlo (mo (omu q));  c' : oof (omu q) + opl q = q
  by_cases h : omu p = omu q
  --> h : omu p = omu q
  · rw [orb, orb, ← h] ; rw [← h] at b' c'
    --> b' : opl q < nlo (mo (omu p));  c' : oof (omu p) + opl q = q
    --> ⊢ ∫ (x : Space), ob (omu p) (opl p) x * ob (omu p) (opl q) x = kd p q
    generalize omu p = u at *
    --> u : ℕ;  a : u < 9;  b : opl p < nlo (mo u);  c : oof u + opl p = p;  b' : opl q < nlo (mo u)
    --> c' : oof u + opl q = q;  h : u = omu q  ⊢ ∫ (x : Space), ob u (opl p) x * ob u (opl q) x = kd p q
    have := orbitals_of_gramSchmidt (M := lnp (mo u)) (n := nlo (mo u)) (b := fun i => prim u (lia (mo u) i) (liz (mo u) i)) (U := oc (mo u)) (fun _ _ => prim_t _ _ _) (lS 5 (mo u)) (lraw (mo u)) (gW (mo u))
      (fun i _ j _ => by simpa [one, lS] using pov_eq (vg_nn 5) (ve 5) u u _ _ _ _) (fun j _ i _ => by rw [gW]) (fun i p => by rw [oc]) (H.2.2.1 u a)
    --> this : Orbitals (nlo (mo u)) (combine (lnp (mo u)) (fun i => prim u (lia (mo u) i) (liz (mo u) i)) (oc (mo u)))
    refine (this.overlap _ b _ b').trans ?_
    --> ⊢ (if opl p = opl q then 1 else 0) = kd p q
    rw [kd_eq]; /-> ⊢ (if opl p = opl q then 1 else 0) = if p = q then 1 else 0 -/ exact if_congr (by omega) rfl rfl
  --> h : ¬omu p = omu q
  · simpa [VV, one, oV, h, kd_eq, show p ≠ q by rintro rfl; exact h rfl] using oV_eq 5 p q
end W
end
end

-- Module Pot
def Pot.Facts : Prop :=
  (((0 : ℕ) < (Numerics.«cnt» (0 : ℕ))) ∧ (((Numerics.«mA» (0 : ℕ)) = (0 : ℝ)) ∧ (((Numerics.«mA» (Numerics.«cnt» (0 : ℕ))) = (0 : ℝ)) ∧ (∀ «i» : ℕ, «i» < (Numerics.«cnt» (0 : ℕ)) → ((-(0.0000001 : ℝ)) ≤ ((Numerics.«PA» (Numerics.«mA» «i») (Numerics.«mA» («i» + (1 : ℕ))) (0 … (the rest restates the numerics in Lean)
section
noncomputable section
namespace W
open QM Numerics Finset Real
theorem wg_nn (j) : 0 ≤ wg j := by unfold wg; /-> ⊢ 0 ≤ if j < 30 then |dwg j| else 0.1 -/ split_ifs <;> positivity
theorem og_nn (j) : 0 ≤ og j := by unfold og; /-> ⊢ 0 ≤ if j = 0 then 0 else |dog j| -/ split_ifs <;> positivity
theorem coul_le (H : Pot.Facts) {r : ℝ} (hr : 0 < r) : 1/r ≤ softCoulomb (1/√102.2) r + wsum r + 0.000001 * (1/r^2) + 0.0000001 := by
  obtain ⟨a,b,c,d⟩ := H.1
  --> a : 0 < cnt 0;  b : mA 0 = 0;  c : mA (cnt 0) = 0
  --> d : ∀ i < cnt 0, -1e-7 ≤ PA (mA i) (mA (i + 1)) 0 + ∑ k ∈ range 6, min 0 (PA (mA i) (mA (i + 1)) (k + 1))
  have := (((minorant_poles (n := 6) 0.000001 (-1.0) (by norm_num)).add (minorant_soft 1 (1/√102.2))).add (.sum (J := 30) fun j _ => minorant_gaussian (wc j) (wg_nn j))).le (g := mA) d a b.ge hr (by linarith) (.inl c)
  --> this : -1e-7 ≤ 1e-6 / r ^ 2 + -1.0 / r + 1 * softCoulomb (1 / √102.2) r + ∑ j ∈ range 30, wc j * rexp (-wg j * r ^ 2)
  unfold wsum; simp only [div_eq_mul_inv] at *; /-> this : -1e-7 ≤ 1e-6 * (r ^ 2)⁻¹ + -1.0 * r⁻¹ + 1 * softCoulomb (1 * (√102.2)⁻¹) r + …  ⊢ 1 * r⁻¹ ≤ softCoulomb (1 * (√102.2)⁻¹) r + ∑ j ∈ range 30, wc j * rexp (-wg j * r ^ 2) + 1e-6 * (1 * (r ^ 2)⁻¹) + 1e-7 -/ linarith
def Om (r : ℝ) := ∑ j ∈ range 14, ow j * rexp (-og j * r^2)
theorem om_le (H : Pot.Facts) {r : ℝ} (hr : 0 < r) (g u : ℝ) : 2*(g*u) - Om r * g^2 ≤ (1/r - softCoulomb 0.1 r + 0.001) * u^2 := by
  obtain ⟨a,b,c,d⟩ := H.2.1
  --> a : 0 < cnt 1;  b : mB 0 = 0;  c : mB (cnt 1 + 1) = 0
  --> d : ∀ i < cnt 1 + 1, 0 ≤ mB i ∧ 1 ≤ (ow 0 + (PO (mB i) (mB (i + 1)) 0 + ∑ k ∈ range 3, min 0 (PO (mB i) (mB (i + 1)) (k + 1)))) * (1e-3 + max 0 (PS (mB i) (mB (i + 1)) 0 + ∑ k ∈ range 2, min 0 (PS (mB i) (mB (i + 1)) (k + 1))))
  obtain ⟨i, hi, l, h⟩ : ∃ i < cnt 1 + 1, mB i ≤ r ∧ (mB i < mB (i+1) → r ≤ mB (i+1)) := by
    rcases le_total r (mB (cnt 1)) with h | h
    --> h : r ≤ mB (cnt 1)
    · obtain ⟨i,hi,x⟩ := exists_mesh_cell mB a ⟨by linarith, h⟩
      --> i : ℕ;  hi : i < cnt 1;  x : r ∈ Set.Icc (mB i) (mB (i + 1))
      exact ⟨i, by omega, x.1, fun _ => x.2⟩
    --> h : mB (cnt 1) ≤ r
    · exact ⟨cnt 1, by omega, h, fun _ => by linarith [(d (cnt 1) (by omega)).1]⟩
  obtain ⟨p,q⟩ := d i hi
  --> p : 0 ≤ mB i
  --> q : 1 ≤ (ow 0 + (PO (mB i) (mB (i + 1)) 0 + ∑ k ∈ range 3, min 0 (PO (mB i) (mB (i + 1)) (k + 1)))) * (1e-3 + max 0 (PS (mB i) (mB (i + 1)) 0 + ∑ k ∈ range 2, min 0 (PS (mB i) (mB (i + 1)) (k + 1))))
  have h1 := (Minorant.add (minorant_poles (n := 2) (r₀ := 0) 0 1 (by norm_num)) (minorant_soft (-1.0) 0.1)).le_on_cell (P := PS) le_rfl p hr l h
  --> h1 : PS (mB i) (mB (i + 1)) 0 + ∑ k ∈ range 2, min 0 (PS (mB i) (mB (i + 1)) (k + 1)) ≤ 0 / r ^ 2 + 1 / r + -1.0 * softCoulomb 0.1 r
  have h2 := (Minorant.sum (J := 13) (r₀ := 0) (n := 3) fun j _ => minorant_gaussian (ow (j+1)) (og_nn (j+1))).le_on_cell (P := PO) le_rfl p hr l h
  --> h2 : PO (mB i) (mB (i + 1)) 0 + ∑ k ∈ range 3, min 0 (PO (mB i) (mB (i + 1)) (k + 1)) ≤ ∑ j ∈ range 13, ow (j + 1) * rexp (-og (j + 1) * r ^ 2)
  have s := softCoulomb_le 0.1 hr
  --> s : softCoulomb 0.1 r ≤ 1 / r
  have e : Om r = ow 0 + ∑ j ∈ range 13, ow (j+1) * rexp (-og (j+1) * r^2) := by rw [Om, sum_range_succ', add_comm]; /-> ⊢ ow 0 * rexp (-og 0 * r ^ 2) + ∑ k ∈ range 13, ow (k + 1) * rexp (-og (k + 1) * r ^ 2) = … -/ simp [og]
  generalize PS _ _ 0 + _ = A at *; generalize PO _ _ 0 + _ = B at *
  --> A : ℝ;  h1 : A ≤ 0 / r ^ 2 + 1 / r + -1.0 * softCoulomb 0.1 r;  B : ℝ
  --> h2 : B ≤ ∑ j ∈ range 13, ow (j + 1) * rexp (-og (j + 1) * r ^ 2)
  --> q : 1 ≤ (ow 0 + B) * (1e-3 + max 0 A)
  have m0 := le_max_left 0 A
  --> m0 : 0 ≤ max 0 A
  have m1 : max 0 A ≤ 1/r - softCoulomb 0.1 r := max_le (by linarith) (by rw [zero_div] at h1; /-> h1 : A ≤ 0 + 1 / r + -1.0 * softCoulomb 0.1 r  ⊢ A ≤ 1 / r - softCoulomb 0.1 r -/ linarith)
  have o0 : 0 < ow 0 + B := by by_contra!; /-> this : ow 0 + B ≤ 0  ⊢ False -/ nlinarith
  have o1 : 0 < Om r := by linarith
  have : 1 ≤ Om r * (1/r - softCoulomb 0.1 r + 0.001) := q.trans (mul_le_mul (by linarith) (by linarith) (by linarith) o1.le)
  refine le_of_mul_le_mul_left ?_ o1
  --> ⊢ Om r * (2 * (g * u) - Om r * g ^ 2) ≤ Om r * ((1 / r - softCoulomb 0.1 r + 1e-3) * u ^ 2)
  linarith [sq_nonneg (Om r * g - u), mul_le_mul_of_nonneg_right this (sq_nonneg u)]
theorem pot0_mono {r s : ℝ} (h : 0 ≤ r) (l : r ≤ s) : pot0 r ≤ pot0 s := by
  simp only [pot0, wsum, neg_mul, wc]; gcongr; /-> j : ℕ;  a✝ : j ∈ range 30  ⊢ 0 ≤ wg j -/ exact wg_nn _
@[fun_prop] theorem pot0_c : Continuous pot0 := by unfold pot0 wsum; /-> ⊢ Continuous fun r => 7e-3 - (6 * ∑ j ∈ range 30, wc j * rexp (-wg j * r ^ 2) + 0.78 * rexp (-0.1 * r ^ 2)) / 0.999952 -/ fun_prop
theorem min_lin {r s x : ℝ} (a : r ≤ x) (b : x ≤ s) (k : ℝ) : min (r*k) (s*k) ≤ x*k := by
  rcases le_total 0 k with h | h
  · exact min_le_of_left_le (by nlinarith)
  · exact min_le_of_right_le (by nlinarith)
theorem sturm (H : Pot.Facts) {l} (hl : l < 6) {R : ℝ → ℝ} (hR : Test R) (z : ∀ k < nnd l, R (mS (ndi l k)) = 0) : 0 ≤ radialEnergy (fun _ => 1) pot0 l R := by
  obtain ⟨m0,-,vp,h⟩ := H.2.2.1
  --> m0 : mS 0 = 0;  vp : 0 ≤ pot0 (mS (cnt 2))
  --> h : ∀ l < 6, hlf l (cnt 2) ≤ 0 ∧ ∀ i < cnt 2, mS i < mS (i + 1) ∧ 0 ≤ stc l (mS i) (mS (i + 1)) (hlf l i) (hrt l i) (pot0 (mS i)) ∧ (hrt l i ≤ hlf l (i + 1) ∨ ndk l i < nnd l ∧ ndi l (ndk l i) = i + 1)
  obtain ⟨he,h⟩ := h l hl
  --> he : hlf l (cnt 2) ≤ 0
  --> h : ∀ i < cnt 2, mS i < mS (i + 1) ∧ 0 ≤ stc l (mS i) (mS (i + 1)) (hlf l i) (hrt l i) (pot0 (mS i)) ∧ (hrt l i ≤ hlf l (i + 1) ∨ ndk l i < nnd l ∧ ndi l (ndk l i) = i + 1)
  let e (r : ℝ) := 1 * ((r^2 * deriv R r^2 + l*(l+1)*R r^2)/2) + r^2 * pot0 r * R r^2
  have c1 := hR.smooth.continuous
  --> c1 : Continuous R
  have c2 := hR.smooth.continuous_deriv (by simp)
  --> c2 : Continuous (deriv R)
  have ce : Continuous e := by fun_prop
  have key : ∀ i ≤ cnt 2, 0 ≤ mS i ∧ -(mS i * hlf l i * R (mS i)^2)/2 ≤ ∫ r in 0..mS i, e r := by
    intro i; induction i with
    --> ⊢ 0 ≤ cnt 2 → 0 ≤ mS 0 ∧ -(mS 0 * hlf l 0 * R (mS 0) ^ 2) / 2 ≤ ∫ (r : ℝ) in 0..mS 0, e r
    | zero => simp [m0]
    | succ i ih =>
      --> i : ℕ;  ih : i ≤ cnt 2 → 0 ≤ mS i ∧ -(mS i * hlf l i * R (mS i) ^ 2) / 2 ≤ ∫ (r : ℝ) in 0..mS i, e r
      --> ⊢ i + 1 ≤ cnt 2 → 0 ≤ mS (i + 1) ∧ -(mS (i + 1) * hlf l (i + 1) * R (mS (i + 1)) ^ 2) / 2 ≤ ∫ (r : ℝ) in 0..mS (i + 1), e r
      intro hi
      --> hi : i + 1 ≤ cnt 2
      obtain ⟨p,ih⟩ := ih (by omega)
      --> p : 0 ≤ mS i;  ih : -(mS i * hlf l i * R (mS i) ^ 2) / 2 ≤ ∫ (r : ℝ) in 0..mS i, e r
      obtain ⟨lt,ck,j⟩ := h i hi
      --> lt : mS i < mS (i + 1);  ck : 0 ≤ stc l (mS i) (mS (i + 1)) (hlf l i) (hrt l i) (pot0 (mS i))
      --> j : hrt l i ≤ hlf l (i + 1) ∨ ndk l i < nnd l ∧ ndi l (ndk l i) = i + 1
      have j' : mS (i+1) * hrt l i * R (mS (i+1))^2 ≤ mS (i+1) * hlf l (i+1) * R (mS (i+1))^2 := by
        rcases j with j | ⟨j,k⟩
        --> j : hrt l i ≤ hlf l (i + 1)
        · gcongr; /-> ⊢ 0 ≤ mS (i + 1) -/ linarith
        --> j : ndk l i < nnd l;  k : ndi l (ndk l i) = i + 1
        · have := z _ j; rw [k] at this; /-> this : R (mS (i + 1)) = 0 -/ simp [this]
      clear j
      generalize mS i = r at *; generalize mS (i+1) = s at *; generalize hlf l i = a at *; generalize hrt l i = b at *
      --> r : ℝ;  p : 0 ≤ r;  s : ℝ;  lt : r < s;  a : ℝ
      --> ih✝ : i ≤ cnt 2 → 0 ≤ r ∧ -(r * a * R r ^ 2) / 2 ≤ ∫ (r : ℝ) in 0..r, e r
      --> ih : -(r * a * R r ^ 2) / 2 ≤ ∫ (r : ℝ) in 0..r, e r;  b : ℝ
      --> j' : s * b * R s ^ 2 ≤ s * hlf l (i + 1) * R s ^ 2;  ck : 0 ≤ stc l r s a b (pot0 r)
      --> ⊢ 0 ≤ s ∧ -(s * hlf l (i + 1) * R s ^ 2) / 2 ≤ ∫ (r : ℝ) in 0..s, e r
      unfold stc at ck
      --> ck : 0 ≤ min (a - a * a) (b - b * b) + min (r * ((b - a) / (s - r))) (s * ((b - a) / (s - r))) + ↑l * (↑l + 1) + 2 * min (r * r * pot0 r) (s * s * pot0 r)
      have hb : b = a + (b-a)/(s-r) * (s-r) := by rw [div_mul_cancel₀ _ (by linarith)]; /-> ⊢ b = a + (b - a) -/ ring
      generalize (b-a)/(s-r) = k at *
      --> k : ℝ;  ck : 0 ≤ min (a - a * a) (b - b * b) + min (r * k) (s * k) + ↑l * (↑l + 1) + …
      --> hb : b = a + k * (s - r)
      have d (x : ℝ) := (((hasDerivAt_id' x).fun_mul ((((hasDerivAt_id' x).sub_const r).const_mul k).const_add a)).fun_mul ((hR.smooth.differentiable (by simp) x).hasDerivAt.fun_pow 2)).const_mul (-1/2)
      --> d : ∀ (x : ℝ), HasDerivAt (fun y => -1 / 2 * (y * (a + k * (y - r)) * R y ^ 2)) (-1 / 2 * ((1 * (a + k * (x - r)) + x * (k * 1)) * R x ^ 2 + x * (a + k * (x - r)) * (↑2 * R x ^ (2 - 1) * deriv R x))) x
      have := intervalIntegral.sub_le_integral_of_hasDeriv_right_of_le (φ := e) lt.le (by fun_prop) (fun x _ => (d x).hasDerivWithinAt) ce.integrableOn_Icc fun x hx => by
        --> x : ℝ;  hx : x ∈ Set.Ioo r s
        --> ⊢ -1 / 2 * ((1 * (a + k * (x - r)) + x * (k * 1)) * R x ^ 2 + x * (a + k * (x - r)) * (↑2 * R x ^ (2 - 1) * deriv R x)) ≤ e x
        have x1 := hx.1.le; have x2 := hx.2.le
        --> x1 : r ≤ x;  x2 : x ≤ s
        have u1 := min_lin x1 x2 k
        --> u1 : min (r * k) (s * k) ≤ x * k
        have u2 := min_lin (mul_self_le_mul_self p x1) (mul_self_le_mul_self (p.trans x1) x2) (pot0 r)
        --> u2 : min (r * r * pot0 r) (s * s * pot0 r) ≤ x * x * pot0 r
        have u3 := mul_le_mul_of_nonneg_left (pot0_mono p x1) (sq_nonneg x)
        --> u3 : x ^ 2 * pot0 r ≤ x ^ 2 * pot0 x
        have u4 : min (a-a*a) (b-b*b) ≤ (a+k*(x-r)) - (a+k*(x-r))^2 := by
          have := mul_nonneg (sq_nonneg k) (mul_nonneg (sub_nonneg.2 x1) (sub_nonneg.2 x2))
          --> this : 0 ≤ k ^ 2 * ((x - r) * (s - x))
          rcases min_le_iff.1 (min_lin x1 x2 (k*(1-a-b))) with w | w <;> rw [hb] at w ⊢
          --> w : r * (k * (1 - a - (a + k * (s - r)))) ≤ x * (k * (1 - a - (a + k * (s - r))))
          --> ⊢ min (a - a * a) (a + k * (s - r) - (a + k * (s - r)) * (a + k * (s - r))) ≤ …
          · exact min_le_of_left_le (by linarith)
          --> w : s * (k * (1 - a - (a + k * (s - r)))) ≤ x * (k * (1 - a - (a + k * (s - r))))
          --> ⊢ min (a - a * a) (a + k * (s - r) - (a + k * (s - r)) * (a + k * (s - r))) ≤ …
          · exact min_le_of_right_le (by linarith)
        have : 0 ≤ (a+k*(x-r)) - (a+k*(x-r))^2 + x*k + l*(l+1) + 2*x^2*pot0 x := by linarith
        simp only [e]; norm_num
        --> ⊢ -(1 / 2 * ((a + k * (x - r) + x * k) * R x ^ 2 + x * (a + k * (x - r)) * (2 * R x * deriv R x))) ≤ (x ^ 2 * deriv R x ^ 2 + ↑l * (↑l + 1) * R x ^ 2) / 2 + x ^ 2 * pot0 x * R x ^ 2
        linarith [mul_nonneg this (sq_nonneg (R x)), sq_nonneg (x * deriv R x + (a+k*(x-r))*R x)]
      --> this : -1 / 2 * (s * (a + k * (s - r)) * R s ^ 2) - -1 / 2 * (r * (a + k * (r - r)) * R r ^ 2) ≤ ∫ (y : ℝ) in r..s, e y
      rw [← intervalIntegral.integral_add_adjacent_intervals (b := r) (ce.intervalIntegrable _ _) (ce.intervalIntegrable _ _)]
      --> ⊢ 0 ≤ s ∧ -(s * hlf l (i + 1) * R s ^ 2) / 2 ≤ (∫ (x : ℝ) in 0..r, e x) + ∫ (x : ℝ) in r..s, e x
      rw [← hb] at this
      --> this : -1 / 2 * (s * b * R s ^ 2) - -1 / 2 * (r * (a + k * (r - r)) * R r ^ 2) ≤ ∫ (y : ℝ) in r..s, e y
      constructor <;> linarith
  obtain ⟨p,k⟩ := key _ le_rfl
  --> p : 0 ≤ mS (cnt 2)
  --> k : -(mS (cnt 2) * hlf l (cnt 2) * R (mS (cnt 2)) ^ 2) / 2 ≤ ∫ (r : ℝ) in 0..mS (cnt 2), e r
  have ie : Integrable e := ce.integrable_of_hasCompactSupport (hR.compact.mono' fun x hx => by
    --> x : ℝ;  hx : x ∈ Function.support e  ⊢ x ∈ tsupport R
    by_contra n
    --> n : x ∉ tsupport R  ⊢ False
    have : deriv R x = 0 := by by_contra m; /-> m : ¬deriv R x = 0  ⊢ False -/ exact n (support_deriv_subset m)
    exact hx (by simp [e, this, image_eq_zero_of_notMem_tsupport n]))
  change 0 ≤ ∫ r in Set.Ioi 0, e r
  rw [← intervalIntegral.integral_interval_add_Ioi (b := mS (cnt 2)) ie.integrableOn ie.integrableOn]
  --> ⊢ 0 ≤ (∫ (x : ℝ) in 0..mS (cnt 2), e x) + ∫ (x : ℝ) in Set.Ioi (mS (cnt 2)), e x ∂volume
  refine add_nonneg (le_trans ?_ k) (setIntegral_nonneg measurableSet_Ioi fun x hx => ?_)
  --> ⊢ 0 ≤ -(mS (cnt 2) * hlf l (cnt 2) * R (mS (cnt 2)) ^ 2) / 2
  · linarith [mul_nonneg (mul_nonneg p (neg_nonneg.2 he)) (sq_nonneg (R (mS (cnt 2))))]
  --> x : ℝ;  hx : x ∈ Set.Ioi (mS (cnt 2))  ⊢ 0 ≤ e x
  · have := vp.trans (pot0_mono p (le_of_lt hx)); /-> this : 0 ≤ pot0 x -/ positivity
theorem slow_g {g : ℝ} (h : 0 ≤ g) (c : Space) : Tempered fun x : Space => rexp (-g * ‖x-c‖^2) :=
  Tempered.exp (by fun_prop) 0 fun x => by nlinarith [sq_nonneg ‖x-c‖]
@[fun_prop] theorem wsum_t (c : Space) : Tempered fun x : Space => wsum ‖x-c‖ := by
  have h (f : ℕ → Space → ℝ) (hf : ∀ j, Tempered (f j)) : Tempered fun x => ∑ j ∈ range 30, wc j * f j x := by fun_prop
  exact h _ fun j => slow_g (wg_nn j) c
theorem pot0_t (c : Space) : Tempered fun x : Space => pot0 ‖x-c‖ := by
  have h (f g : Space → ℝ) (hf : Tempered f) (hg : Tempered g) : Tempered fun x => 0.007 - (6 * f x + 0.78 * g x) / 0.999952 := by fun_prop
  exact h _ _ (wsum_t c) (slow_g (by norm_num) c)
theorem count0 (H : Pot.Facts) {k} (hk : ∑ l ∈ range 5, (2*l+1) * nnd l ≤ k) : IndexLE Trial (fun f => form₁ (fun x => pot0 ‖x-0‖) f f) k := by
  have w := (pot0_t 0).slow.weight
  --> w : Weight fun x => pot0 ‖x - 0‖
  suffices FewBelow Test (form₁ fun x => pot0 ‖x-0‖) 0 k by simpa only [FewBelow, zero_mul, sub_zero] using fewBelow_trial w this
  refine IndexLE.of_conditions ⟨by change Test fun _ => 0; fun_prop, fun t f g hf hg => by change Test fun x => t * f x + g x; /-> t : ℝ;  f g : Space → ℝ;  hf : Test f;  hg : Test g -/ fun_prop⟩
    ((range 5).sigma fun l => Icc (-l : ℤ) l ×ˢ range (nnd l)) (fun a f => partialWave 0 a.1 a.2.1 f (mS (ndi a.1 a.2.2))) ?_ (le_trans (le_of_eq ?_) hk) ?_
  --> ⊢ ∀ a ∈ (range 5).sigma fun l => Icc (-↑l) ↑l ×ˢ range (nnd l), LinearOn Test fun f => partialWave 0 a.fst a.snd.1 f (mS (ndi a.fst a.snd.2))
  · intro a _ t f g hf hg
    --> a : (_ : ℕ) × ℤ × ℕ;  a✝ : a ∈ (range 5).sigma fun l => Icc (-↑l) ↑l ×ˢ range (nnd l);  t : ℝ
    --> f g : Space → ℝ;  hf : Test f;  hg : Test g
    --> ⊢ (fun f => …) (t • f + g) = t * (fun f => partialWave 0 a.fst a.snd.1 f (mS (ndi a.fst a.snd.2))) f + (fun f => partialWave 0 a.fst a.snd.1 f (mS (ndi a.fst a.snd.2))) g
    have := hf.smooth.continuous; have := hg.smooth.continuous
    --> this✝ : Continuous f;  this : Continuous g
    simp only [partialWave, Pi.add_apply, Pi.smul_apply, smul_eq_mul, mul_add, mul_left_comm _ t]
    --> ⊢ ∫ (ω : Space), t * (solidHarmonic a.fst a.snd.1 ω * f (0 + mS (ndi a.fst a.snd.2) • ω)) + solidHarmonic a.fst a.snd.1 ω * g (0 + mS (ndi a.fst a.snd.2) • ω) ∂solidAngle = t * ∫ (ω : Space), solidHarmonic a.fst a.snd.1 ω * f (0 + mS (ndi a.fst a.snd.2) • ω) ∂solidAngle + ∫ (ω : Space), solidHarmonic a.fst a.snd.1 ω * g (0 + mS (ndi a.fst a.snd.2) • ω) ∂solidAngle
    rw [integral_add (integrable_solidAngle (by fun_prop)) (integrable_solidAngle (by fun_prop)), integral_const_mul]
  --> ⊢ #((range 5).sigma fun l => Icc (-↑l) ↑l ×ˢ range (nnd l)) = ∑ l ∈ range 5, (2 * l + 1) * nnd l
  · rw [card_sigma]; refine sc fun l _ => ?_
    --> l : ℕ;  x✝ : l < 5  ⊢ #(Icc (-↑l) ↑l ×ˢ range (nnd l)) = (2 * l + 1) * nnd l
    rw [card_product, card_range, Int.card_Icc]; congr 1; /-> ⊢ (↑l + 1 - -↑l).toNat = 2 * l + 1 -/ omega
  --> ⊢ ∀ (f : Space → ℝ), Test f → (∀ a ∈ (range 5).sigma fun l => Icc (-↑l) ↑l ×ˢ range (nnd l), partialWave 0 a.fst a.snd.1 f (mS (ndi a.fst a.snd.2)) = 0) → 0 ≤ form₁ (fun x => pot0 ‖x - 0‖) f f - 0 * ∫ (x : Space), f x ^ 2
  · intro f hf z
    --> f : Space → ℝ;  hf : Test f
    --> z : ∀ a ∈ (range 5).sigma fun l => Icc (-↑l) ↑l ×ˢ range (nnd l), partialWave 0 a.fst a.snd.1 f (mS (ndi a.fst a.snd.2)) = 0
    have := sum_radialEnergy_le (w := fun _ => 1) (v := pot0) 0 5 hf (by simp) continuous_const.locallyIntegrable (Continuous.locallyIntegrable (by fun_prop)) measurable_const pot0_c.measurable
      fun R hR => sturm H (by omega) hR (by simp [H.2.2.1.2.1])
    --> this : ∑ l ∈ range 5, ∑ m ∈ Icc (-↑l) ↑l, radialEnergy (fun x => 1) pot0 l (partialWave 0 l m f) ≤ ∫ (x : Space), 1 * (gradSq f x / 2) + pot0 ‖x - 0‖ * f x ^ 2
    refine (sum_nonneg fun l hl => sum_nonneg fun m hm => sturm H (by have := mem_range.1 hl; omega) (test_partialWave hf _ _ _) fun k hk => z ⟨l,m,k⟩ (mem_sigma.2 ⟨hl, mem_product.2 ⟨hm, mem_range.2 hk⟩⟩)).trans (this.trans_eq ?_)
    --> ⊢ ∫ (x : Space), 1 * (gradSq f x / 2) + pot0 ‖x - 0‖ * f x ^ 2 = …
    simp [form₁, gradSq, sq, sum_div]
end W
end
end

-- Module One
def One.Facts : Prop :=
  (∀ «r» : ℕ, «r» < (Numerics.«osz» (9 : ℕ)) → (((Numerics.«umu» «r») < (9 : ℕ)) ∧ (((Numerics.«upl» «r») < (Numerics.«nfs» (0 : ℕ) (Numerics.«mo» (Numerics.«umu» «r»)))) ∧ (((Numerics.«uof» (Numerics.«umu» «r»)) + (Numerics.«upl» «r»)) = «r»)))) ∧
  (∀ «b» : ℕ, «b» < (9 : … (the rest restates the numerics in Lean)
section
noncomputable section
namespace W
open QM Numerics Finset Real
def Xf (u j a : ℕ) (w : ℂ) := Y u w * (xU (mo u) j a + xV j a * ‖w‖^2) * rad 0 (xP j a) w
def Zf (o j z : ℕ) (t : ℝ) := ∑ c ∈ range (zN o j), za (zU o j c z) (zV j z) (zP j z) (zC j c z) t
theorem xP_pos (j a) : 0 < xP j a := by have := ea_pos a; have := wg_nn (j-3); unfold xP; /-> this✝ : 0 < ea a;  this : 0 ≤ wg (j - 3)  ⊢ 0 < if j < 3 then ea a else ea a + wg (j - 3) -/ split_ifs <;> positivity
theorem zP_pos (j a) : 0 < zP j a := by have := zb_pos a; have := wg_nn (j-3); unfold zP; /-> this✝ : 0 < zb a;  this : 0 ≤ wg (j - 3)  ⊢ 0 < if j < 3 then zb a else zb a + wg (j - 3) -/ split_ifs <;> positivity
theorem XX_eq (u v j a k b) : ∫ w, Xf u j a w * Xf v k b w = if u = v then XX (mo u) j a k b else 0 := by
  have I := YY (add_pos (xP_pos j a) (xP_pos k b)) u v
  --> I : ∀ (k_1 : ℕ), Integrable (fun w => Y u w * Y v w * rad k_1 (xP j a + xP k b) w) volume ∧ ∫ (w : ℂ), Y u w * Y v w * rad k_1 (xP j a + xP k b) w = if u = v then xmom (mo u) k_1 (xP j a + xP k b) else 0
  rw [ic (g := fun w => ∑ i ∈ range 3, (if i = 0 then xU (mo u) j a * xU (mo v) k b else if i = 1 then xU (mo u) j a * xV k b + xV j a * xU (mo v) k b else xV j a * xV k b) * (Y u w * Y v w * rad i (xP j a + xP k b) w)),
    integral_finsetSum _ fun i _ => (I i).1.const_mul _]
  --> ⊢ ∑ i ∈ range 3, ∫ (a_1 : ℂ), (if i = 0 then xU (mo u) j a * xU (mo v) k b else if i = 1 then xU (mo u) j a * xV k b + xV j a * xU (mo v) k b else xV j a * xV k b) * (Y u a_1 * Y v a_1 * rad i (xP j a + xP k b) a_1) = …
  · simp only [integral_const_mul, (I _).2]
    --> ⊢ (∑ x ∈ range 3, (if x = 0 then xU (mo u) j a * xU (mo v) k b else if x = 1 then … else xV j a * xV k b) * if u = v then xmom (mo u) x (xP j a + xP k b) else 0) = …
    by_cases h : u = v
    --> h : u = v
    · subst h; by_cases e : j = 1 ∨ k = 1
      --> I : ∀ (k_1 : ℕ), Integrable (fun w => Y u w * Y u w * rad k_1 (xP j a + xP k b) w) volume ∧ ∫ (w : ℂ), Y u w * Y u w * rad k_1 (xP j a + xP k b) w = if u = u then xmom (mo u) k_1 (xP j a + xP k b) else 0
      --> e : j = 1 ∨ k = 1
      --> ⊢ (∑ x ∈ range 3, (if x = 0 then xU (mo u) j a * xU (mo u) k b else if x = 1 then xU (mo u) j a * xV k b + xV j a * xU (mo u) k b else xV j a * xV k b) * if u = u then xmom (mo u) x (xP j a + xP k b) else 0) = if u = u then XX (mo u) j a k b else 0
      · simp [sum_range_succ, XX, e]
      --> I : ∀ (k_1 : ℕ), Integrable (fun w => Y u w * Y u w * rad k_1 (xP j a + xP k b) w) volume ∧ ∫ (w : ℂ), Y u w * Y u w * rad k_1 (xP j a + xP k b) w = if u = u then xmom (mo u) k_1 (xP j a + xP k b) else 0
      --> e : ¬(j = 1 ∨ k = 1)
      --> ⊢ (∑ x ∈ range 3, (if x = 0 then xU (mo u) j a * xU (mo u) k b else if x = 1 then xU (mo u) j a * xV k b + xV j a * xU (mo u) k b else xV j a * xV k b) * if u = u then xmom (mo u) x (xP j a + xP k b) else 0) = if u = u then XX (mo u) j a k b else 0
      · rw [not_or] at e; /-> e : ¬j = 1 ∧ ¬k = 1 -/ simp [sum_range_succ, XX, e, xU, xV]
    --> h : ¬u = v
    · simp [h]
  --> ⊢ ∀ (x : ℂ), Xf u j a x * Xf v k b x = ∑ i ∈ range 3, (if i = 0 then xU (mo u) j a * xU (mo v) k b else if i = 1 then xU (mo u) j a * xV k b + xV j a * xU (mo v) k b else xV j a * xV k b) * (Y u x * Y v x * rad i (xP j a + xP k b) x)
  · intro w; simp only [Xf, rad, neg_add, add_mul, exp_add]; simp [sum_range_succ]; /-> w : ℂ  ⊢ (long) -/ ring
theorem ZZ_eq (o j z k y) : ∫ t, Zf o j z t * Zf o k y t = ZZ o j z k y := by
  have I := za_int (add_pos (zP_pos j z) (zP_pos k y))
  --> I : ∀ (u v c U V d : ℝ), Integrable (fun z_1 => za u v (zP j z) c z_1 * za U V (zP k y) d z_1) volume ∧ ∫ (z_1 : ℝ), za u v (zP j z) c z_1 * za U V (zP k y) d z_1 = zat u v (zP j z) c U V (zP k y) d
  simp only [Zf, sum_mul_sum]
  --> ⊢ ∫ (t : ℝ), ∑ i ∈ range (zN o j), ∑ j_1 ∈ range (zN o k), za (zU o j i z) (zV j z) (zP j z) (zC j i z) t * za (zU o k j_1 y) (zV k y) (zP k y) (zC k j_1 y) t = ZZ o j z k y
  rw [integral_finsetSum _ fun _ _ => integrable_finsetSum _ fun _ _ => (I _ _ _ _ _ _).1]
  --> ⊢ ∑ i ∈ range (zN o j), ∫ (a : ℝ), ∑ i_1 ∈ range (zN o k), za (zU o j i z) (zV j z) (zP j z) (zC j i z) a * za (zU o k i_1 y) (zV k y) (zP k y) (zC k i_1 y) a = ZZ o j z k y
  exact sc fun _ _ => (integral_finsetSum _ fun _ _ => (I _ _ _ _ _ _).1).trans (sc fun _ _ => (I _ _ _ _ _ _).2)
def XZ (o u j a z : ℕ) (x : Space) := Xf u j a (cw x) * Zf o j z (x 2)
@[fun_prop] theorem XZ_t (o u j a z) : Trial (XZ o u j a z) := by
  have h (f : ℕ → Space → ℝ) (hf : ∀ c, Trial (f c)) : Trial fun x : Space => ∑ c ∈ range (zN o j), (xU (mo u) j a + xV j a * (x 0^2+x 1^2)) * (zU o j c z + zV j z * (x 2 - zC j c z)^2) * f c x := by fun_prop
  convert h _ fun c => dens_trial (xP_pos j a) (zP_pos j z) u 0 (zC j c z) using 1
  --> ⊢ XZ o u j a z = fun x => ∑ c ∈ range (zN o j), (xU (mo u) j a + xV j a * (x.ofLp 0 ^ 2 + x.ofLp 1 ^ 2)) * (zU o j c z + zV j z * (x.ofLp 2 - zC j c z) ^ 2) * dens u 0 (xP j a) (zP j z) (zC j c z) x
  ext x; simp only [XZ, Xf, Zf, mul_sum, za, dens, ncw]; /-> x : Space  ⊢ ∑ i ∈ range (zN o j), Y u (cw x) * … * rad 0 (xP j a) (cw x) * ((zU o j i z + zV j z * (x.ofLp 2 - zC j i z) ^ 2) * gz (zP j z) (zC j i z) (x.ofLp 2)) = ∑ c ∈ range (zN o j), (xU (mo u) j a + xV j a * (x.ofLp 0 ^ 2 + x.ofLp 1 ^ 2)) * … * (Y u (cw x) * rad 0 (xP j a) (cw x) * gz (zP j z) (zC j c z) (x.ofLp 2)) -/ sring
def vo (o : ℕ) (x : Space) := kap o - ∑ j ∈ range 31, ∑ c ∈ range (ncn o), wgt o j c * gs (wg j) (nuc c) x
@[fun_prop] theorem vo_t (o) : Tempered (vo o) := by
  have h (f : ℕ → ℕ → Space → ℝ) (hf : ∀ j c, Tempered (f j c)) : Tempered fun x => kap o - ∑ j ∈ range 31, ∑ c ∈ range (ncn o), wgt o j c * f j c x := by fun_prop
  exact h _ fun j c => gs_t (wg_nn j) _
theorem vo_w (o) : Weight (vo o) := (vo_t o).slow.weight
def pf (o u q i : ℕ) (x : Space) := ∑ j ∈ range (1+32*q), XZ o u (q+j) (pa o (mo u) i) (pz o (mo u) i) x
@[fun_prop] theorem pf_t (o u q i) : Trial (pf o u q i) := by unfold pf; /-> ⊢ Trial fun x => ∑ j ∈ range (1 + 32 * q), XZ o u (q + j) (pa o (mo u) i) (pz o (mo u) i) x -/ fun_prop
theorem pf0 (o u i) : pf o u 0 i = prim u (pa o (mo u) i) (pz o (mo u) i) := by
  ext x; /-> x : Space  ⊢ pf o u 0 i x = prim u (pa o (mo u) i) (pz o (mo u) i) x -/ simp [pf, XZ, Xf, Zf, zN, xU, xV, xP, zU, zV, zP, zC, za, prim, dens]
theorem pf1 (o u i) {f} (hf : Trial f) : form₁ (vo o) (pf o u 0 i) f = ∫ x, pf o u 1 i x * f x := by
  refine green₁ [] (vo_w o) (pf_t _ _ _ _) hf (by fun_prop) (fun x _ => by rw [pf0, prim, dens_eq]; fun_prop) fun x _ => ?_
  --> x : Space;  x✝ : x ∉ []  ⊢ -lap (pf o u 0 i) x / 2 + vo o x * pf o u 0 i x = pf o u 1 i x
  rw [pf0, pf]; generalize pa _ _ _ = a; generalize pz _ _ _ = z
  --> a z : ℕ
  --> ⊢ -lap (prim u a z) x / 2 + vo o x * prim u a z x = ∑ j ∈ range (1 + 32 * 1), XZ o u (1 + j) a z x
  have e (j) : XZ o u (1+(j+1+1)) a z x = -(∑ c ∈ range (ncn o), wgt o j c * gs (wg j) (nuc c) x) * prim u a z x := by
    rw [show 1+(j+1+1) = j+3 by omega]
    --> ⊢ XZ o u (j + 3) a z x = (-∑ c ∈ range (ncn o), wgt o j c * gs (wg j) (nuc c) x) * prim u a z x
    simp only [XZ, Xf, Zf, zN, xU, xV, xP, zU, zV, zP, zC, za, show ¬ j+3 < 3 by omega, show j+3 ≠ 1 by omega, show j+3 ≠ 2 by omega, if_false, Nat.add_sub_cancel, zero_mul, add_zero, mul_assoc (-wgt _ _ _),
      ← gz_mul (add_pos_of_pos_of_nonneg (zb_pos z) (wg_nn j)), ← sum_neg_distrib, sum_mul, mul_sum, gs_eq, prim, dens]
    --> ⊢ ∑ i ∈ range (ncn o), Y u (cw x) * 1 * rad 0 (ea a + wg j) (cw x) * (-wgt o j i * (gz (zb z) (zc z) (x.ofLp 2) * gz (wg j) (nuc i) (x.ofLp 2))) = ∑ i ∈ range (ncn o), -(wgt o j i * (rad 0 (wg j) (cw x) * gz (wg j) (nuc i) (x.ofLp 2))) * (Y u (cw x) * rad 0 (ea a) (cw x) * gz (zb z) (zc z) (x.ofLp 2))
    rw [← rad_mul 0 0]; /-> ⊢ ∑ i ∈ range (ncn o), Y u (cw x) * 1 * (rad 0 (ea a) (cw x) * rad 0 (wg j) (cw x)) * … = … -/ sring
  rw [show 1+32*1 = 31+1+1 from rfl, sum_range_succ', sum_range_succ']; simp only [e]
  --> ⊢ … = ∑ x_1 ∈ range 31, (-∑ c ∈ range (ncn o), wgt o x_1 c * gs (wg x_1) (nuc c) x) * prim u a z x + XZ o u (1 + (0 + 1)) a z x + XZ o u (1 + 0) a z x
  rw [← sum_mul, sum_neg_distrib, vo, prim, dens_lap]
  --> ⊢ (2 * ea a * (↑(mo u) + 1) - 2 * ea a ^ 2 * ‖cw x‖ ^ 2 + zb z - 2 * zb z ^ 2 * (x.ofLp 2 - zc z) ^ 2) * dens u 0 (ea a) (zb z) (zc z) x + (kap o - ∑ j ∈ range 31, ∑ c ∈ range (ncn o), wgt o j c * gs (wg j) (nuc c) x) * dens u 0 (ea a) (zb z) (zc z) x = (-∑ x_1 ∈ range 31, …) * dens u 0 (ea a) (zb z) (zc z) x + XZ o u (1 + (0 + 1)) a z x + XZ o u (1 + 0) a z x
  generalize (∑ j ∈ range 31, _ : ℝ) = S
  --> S : ℝ
  --> ⊢ … + (kap o - S) * dens u 0 (ea a) (zb z) (zc z) x = -S * dens u 0 (ea a) (zb z) (zc z) x + XZ o u (1 + (0 + 1)) a z x + XZ o u (1 + 0) a z x
  simp [XZ, Xf, Zf, zN, xU, xV, xP, zU, zV, zP, zC, za, dens]; ring
theorem GG_eq (o u v q i s l) : ∫ x, pf o u q i x * pf o v s l x = if u = v then GG o (mo u) q i s l else 0 := by
  simp only [pf, sum_mul_sum]; splitI
  --> ⊢ ∑ x ∈ range (1 + 32 * q), ∑ i_1 ∈ range (1 + 32 * s), ∫ (a : Space), XZ o u (q + x) (pa o (mo u) i) (pz o (mo u) i) a * XZ o v (s + i_1) (pa o (mo v) l) (pz o (mo v) l) a = …
  have e (j a z k b y) : ∫ x, XZ o u j a z x * XZ o v k b y x = (if u = v then XX (mo u) j a k b else 0) * ZZ o j z k y := by
    rw [← XX_eq, ← ZZ_eq, ← int_split]; /-> ⊢ … = ∫ (x : Space), Xf u j a (cw x) * Xf v k b (cw x) * (Zf o j z (x.ofLp 2) * Zf o k y (x.ofLp 2)) -/ exact ic fun x => by unfold XZ; /-> x : Space  ⊢ Xf u j a (cw x) * Zf o j z (x.ofLp 2) * (Xf v k b (cw x) * Zf o k y (x.ofLp 2)) = … -/ ring
  simp only [e]; split_ifs with h
  --> h : u = v
  --> ⊢ ∑ x ∈ range (1 + 32 * q), ∑ x_1 ∈ range (1 + 32 * s), XX (mo u) (q + x) (pa o (mo u) i) (s + x_1) (pa o (mo v) l) * ZZ o (q + x) (pz o (mo u) i) (s + x_1) (pz o (mo v) l) = GG o (mo u) q i s l
  · subst h; /-> e : ∀ (j a z k b y : ℕ), ∫ (x : Space), XZ o u j a z x * XZ o u k b y x = (if u = u then XX (mo u) j a k b else 0) * ZZ o j z k y  ⊢ ∑ x ∈ range (1 + 32 * q), ∑ x_1 ∈ range (1 + 32 * s), XX (mo u) (q + x) (pa o (mo u) i) (s + x_1) (pa o (mo u) l) * ZZ o (q + x) (pz o (mo u) i) (s + x_1) (pz o (mo u) l) = GG o (mo u) q i s l -/ rfl
  --> h : ¬u = v
  --> ⊢ ∑ x ∈ range (1 + 32 * q), ∑ x_1 ∈ range (1 + 32 * s), 0 * ZZ o (q + x) (pz o (mo u) i) (s + x_1) (pz o (mo v) l) = 0
  · simp
theorem PSS_eq (o m i l) : PSS o m i l = GG o m 0 i 0 l := by simp [PSS, GG, XS, ZS]
theorem PQm_eq (o m i l) : PQm o m i l = GG o m 0 i 1 l := by
  have : PQ o m i l = GG o m 0 i 1 l := by simp only [PQ]; /-> ⊢ (if zky (zid o (pz o m i) (pz o m l)) 0 = o ∧ zky (zid o (pz o m i) (pz o m l)) 1 = pz o m i ∧ zky (zid o (pz o m i) (pz o m l)) 2 = pz o m l then ∑ k ∈ range 33, XQ m (pa o m i) (pa o m l) k * ZQ (zid o (pz o m i) (pz o m l)) k else GG o m 0 i 1 l) = GG o m 0 i 1 l -/ split_ifs with h <;> simp [GG, XQ, ZQ, *]
  simp only [PQm]; /-> ⊢ (if rky (rid o m i) 0 = o ∧ rky (rid o m i) 1 = m ∧ rky (rid o m i) 2 = i ∧ l < nbs o m then PQt (rid o m i) l else PQ o m i l) = GG o m 0 i 1 l -/ split_ifs with h <;> simp [PQt, *]
theorem PQQm_eq (o u i l) : PQQm o (mo u) (max i l) (min i l) = GG o (mo u) 1 i 1 l := by
  have e (m i l) : PQQm o m i l = GG o m 1 i 1 l := by
    have : PQQ o m i l = GG o m 1 i 1 l := by simp only [PQQ]; /-> ⊢ (if zky (zid o (pz o m i) (pz o m l)) 0 = o ∧ zky (zid o (pz o m i) (pz o m l)) 1 = pz o m i ∧ zky (zid o (pz o m i) (pz o m l)) 2 = pz o m l then ∑ j ∈ range 33, ∑ k ∈ range 33, XQQ m (pa o m i) (pa o m l) j k * ZQQ (zid o (pz o m i) (pz o m l)) j k else GG o m 1 i 1 l) = GG o m 1 i 1 l -/ split_ifs with h <;> simp [GG, XQQ, ZQQ, *]
    simp only [PQQm]; /-> ⊢ (if rky (rid o m i) 0 = o ∧ rky (rid o m i) 1 = m ∧ rky (rid o m i) 2 = i ∧ l ≤ i then PQQt (rid o m i) l else PQQ o m i l) = GG o m 1 i 1 l -/ split_ifs with h <;> simp [PQQt, *]
  have a := GG_eq o u u 1 i 1 l; simp only [mul_comm (pf o u 1 i _), GG_eq, if_true] at a
  --> a : GG o (mo u) 1 l 1 i = GG o (mo u) 1 i 1 l
  rcases le_total i l with h | h <;> simp [e, h, a]
def FF (o u k : ℕ) (x : Space) := ∑ i ∈ range (fln o (mo u) k), fcf o (mo u) k i * pf o u 0 (fsa o (mo u) k + i) x
def UU (o q u k : ℕ) (x : Space) := ∑ i ∈ range (nbs o (mo u)), ucf o (mo u) k i * pf o u q i x
@[fun_prop] theorem FF_t (o u k) : Trial (FF o u k) := by unfold FF; /-> ⊢ Trial fun x => ∑ i ∈ range (fln o (mo u) k), fcf o (mo u) k i * pf o u 0 (fsa o (mo u) k + i) x -/ fun_prop
@[fun_prop] theorem UU_t (o q u k) : Trial (UU o q u k) := by unfold UU; /-> ⊢ Trial fun x => ∑ i ∈ range (nbs o (mo u)), ucf o (mo u) k i * pf o u q i x -/ fun_prop
structure Gr (o : ℕ) (F G : ℕ → ℕ → Space → ℝ) (A : ℕ → ℕ → ℕ → ℝ) : Prop where
  f : ∀ u k, Trial (F u k)
  g : ∀ u k, Trial (G u k)
  e : ∀ u v k l, k < nfs o (mo u) → ∫ x, F u k x * G v l x = if u = v then A (mo u) k l else 0
theorem grs (o) : Gr o (FF o) (FF o) (MFF o) ∧ Gr o (FF o) (UU o 0) (MFU o) ∧ Gr o (FF o) (UU o 1) (MFQ o) ∧ Gr o (UU o 0) (UU o 1) (MUQ o) ∧ Gr o (UU o 1) (UU o 1) (MQQ o) := by
  refine ⟨?_,?_,?_,?_,?_⟩ <;> refine ⟨fun _ _ => by fun_prop, fun _ _ => by fun_prop, fun u v k l hk => ?_⟩
  --> u v k l : ℕ;  hk : k < nfs o (mo u)
  --> ⊢ ∫ (x : Space), FF o u k x * FF o v l x = if u = v then MFF o (mo u) k l else 0
  all_goals
    simp only [FF, UU]
    rw [integral_sum_mul_sum _ _ _ _ fun _ _ _ _ => by fun_prop]
    simp only [GG_eq]; split_ifs with h; swap; · simp
    subst h; rw [sum_comm]; refine sc fun j hj => ?_
    simp only [TS, TQ, TU, TUU, hj, hk, and_self, if_true, PSS_eq, PQm_eq, PQQm_eq, mul_sum]; sring
def cb (o : ℕ) (F : ℕ → ℕ → Space → ℝ) (y : ℕ → ℕ → ℝ) (x : Space) := ∑ u ∈ range 9, ∑ k ∈ range (nfs o (mo u)), y u k * F u k x
theorem cb_t (o) {F} (h : ∀ u k, Trial (F u k)) (y) : Trial (cb o F y) := by unfold cb; /-> ⊢ Trial fun x => ∑ u ∈ range 9, ∑ k ∈ range (nfs o (mo u)), y u k * F u k x -/ fun_prop
theorem cb_int (o) {F} (h : ∀ u k, Trial (F u k)) (y) {f} (hf : Trial f) : ∫ x, cb o F y x * f x = ∑ u ∈ range 9, dot (nfs o (mo u)) (y u) fun k => ∫ x, F u k x * f x := by
  simp only [cb, sum_mul, mul_assoc, dot]; /-> ⊢ ∫ (x : Space), ∑ x_1 ∈ range 9, ∑ x_2 ∈ range (nfs o (mo x_1)), y x_1 x_2 * (F x_1 x_2 x * f x) = ∑ u ∈ range 9, ∑ x ∈ range (nfs o (mo u)), y u x * ∫ (x_1 : Space), F u x x_1 * f x_1 -/ splitI
theorem Gr.one {o F G A} (h : Gr o F G A) (y) {u k} (hu : u < 9) (hk : k < nfs o (mo u)) : ∫ x, F u k x * cb o G y x = mv (nfs o (mo u)) (A (mo u)) (y u) k := by
  rw [ic fun _ => mul_comm _ _, cb_int o h.g _ (h.f _ _)]
  --> ⊢ (∑ u_1 ∈ range 9, dot (nfs o (mo u_1)) (y u_1) fun k_1 => ∫ (x : Space), G u_1 k_1 x * F u k x) = …
  simp only [mul_comm (G _ _ _), h.e _ _ _ _ hk]
  --> ⊢ (∑ x ∈ range 9, dot (nfs o (mo x)) (y x) fun k_1 => if u = x then A (mo u) k k_1 else 0) = …
  simp [dot, mv, hu, mul_comm]
theorem Gr.two {o F G A} (h : Gr o F G A) (y z) : ∫ x, cb o F y x * cb o G z x = ∑ u ∈ range 9, dot (nfs o (mo u)) (y u) (mv (nfs o (mo u)) (A (mo u)) (z u)) := by
  rw [cb_int o h.f _ (cb_t o h.g _)]; /-> ⊢ (∑ u ∈ range 9, dot (nfs o (mo u)) (y u) fun k => ∫ (x : Space), F u k x * cb o G z x) = … -/ exact sc fun u hu => sc fun k hk => by simp only [h.one z hu hk]
theorem UU_form (o u k) {f} (hf : Trial f) : form₁ (vo o) (UU o 0 u k) f = ∫ x, UU o 1 u k x * f x := by
  unfold UU; rw [form₁_sum (vo_w o) _ _ (fun _ _ => pf_t _ _ _ _) hf]
  --> ⊢ ∑ i ∈ range (nbs o (mo u)), ucf o (mo u) k i * form₁ (vo o) (pf o u 0 i) f = ∫ (x : Space), (∑ i ∈ range (nbs o (mo u)), ucf o (mo u) k i * pf o u 1 i x) * f x
  simp only [pf1 _ _ _ hf, sum_mul, mul_assoc]; /-> ⊢ ∑ x ∈ range (nbs o (mo u)), ucf o (mo u) k x * ∫ (x_1 : Space), pf o u 1 x x_1 * f x_1 = ∫ (x : Space), ∑ x_1 ∈ range (nbs o (mo u)), ucf o (mo u) k x_1 * (pf o u 1 x_1 x * f x) -/ splitI
theorem cb_form (o y) {f} (hf : Trial f) : form₁ (vo o) (cb o (UU o 0) y) f = ∫ x, cb o (UU o 1) y x * f x := by
  rw [cb_int o (UU_t o 1) _ hf]; unfold cb dot; simp only [sum_sigma']
  --> ⊢ form₁ (vo o) (fun x => ∑ x_1 ∈ (range 9).sigma fun a => range (nfs o (mo a)), y x_1.fst x_1.snd * UU o 0 x_1.fst x_1.snd x) f = ∑ x ∈ (range 9).sigma fun a => range (nfs o (mo a)), y x.fst x.snd * ∫ (x_1 : Space), UU o 1 x.fst x.snd x_1 * f x_1
  rw [form₁_sum (vo_w o) _ _ (fun _ _ => UU_t _ _ _ _) hf]; /-> ⊢ ∑ i ∈ …, y i.fst i.snd * form₁ (vo o) (UU o 0 i.fst i.snd) f = … -/ simp only [UU_form _ _ _ hf]
def Zy (o : ℕ) (y : ℕ → ℕ → ℝ) (u : ℕ) := mv (nfs o (mo u)) (Zm o (mo u)) (y u)
theorem resid (o y) {f} (hf : Trial f) (t : ℝ) : 0 ≤ t^2 * (∫ x, f x ^2) + 2*t*((∫ x, cb o (UU o 1) y x * f x) - ∫ x, cb o (FF o) (Zy o y) x * f x) + ∑ u ∈ range 9, quad (nfs o (mo u)) (MRR o (mo u)) (y u) := by
  have e : ∑ u ∈ range 9, quad (nfs o (mo u)) (MRR o (mo u)) (y u) = (∫ x, cb o (UU o 1) y x * cb o (UU o 1) y x) - 2 * (∫ x, cb o (FF o) (Zy o y) x * cb o (UU o 1) y x) + ∫ x, cb o (FF o) (Zy o y) x * cb o (FF o) (Zy o y) x := by
    rw [(grs o).1.two, (grs o).2.2.1.two, (grs o).2.2.2.2.two, mul_sum, ← sum_sub_distrib, ← sum_add_distrib]
    --> ⊢ … = ∑ x ∈ range 9, (dot (nfs o (mo x)) (y x) (mv (nfs o (mo x)) (MQQ o (mo x)) (y x)) - 2 * dot (nfs o (mo x)) (Zy o y x) (mv (nfs o (mo x)) (MFQ o (mo x)) (y x)) + dot (nfs o (mo x)) (Zy o y x) (mv (nfs o (mo x)) (MFF o (mo x)) (Zy o y x)))
    refine sc fun u _ => ?_
    --> u : ℕ;  x✝ : u < 9
    --> ⊢ … = dot (nfs o (mo u)) (y u) (mv (nfs o (mo u)) (MQQ o (mo u)) (y u)) - 2 * dot (nfs o (mo u)) (Zy o y u) (mv (nfs o (mo u)) (MFQ o (mo u)) (y u)) + dot (nfs o (mo u)) (Zy o y u) (mv (nfs o (mo u)) (MFF o (mo u)) (Zy o y u))
    unfold MRR; rw [quad_add, quad_sub, quad_mul, quad_tm (Zm _ _) (MFQ _ _), quad_tm (Zm _ _) (MFZ _ _), quad_bil, bil_dot]; unfold MFZ; rw [mv_mul]; /-> ⊢ … - 2 * dot (nfs o (mo u)) (mv (nfs o (mo u)) (Zm o (mo u)) (y u)) … + dot (nfs o (mo u)) (mv (nfs o (mo u)) (Zm o (mo u)) (y u)) (mv (nfs o (mo u)) (MFF o (mo u)) (mv (nfs o (mo u)) (Zm o (mo u)) (y u))) = dot (nfs o (mo u)) (y u) (mv (nfs o (mo u)) (MQQ o (mo u)) (y u)) - 2 * dot (nfs o (mo u)) (Zy o y u) (mv (nfs o (mo u)) (MFQ o (mo u)) (y u)) + … -/ rfl
  rw [e]
  --> ⊢ 0 ≤ … + (((∫ (x : Space), cb o (UU o 1) y x * cb o (UU o 1) y x) - 2 * ∫ (x : Space), cb o (FF o) (Zy o y) x * cb o (UU o 1) y x) + ∫ (x : Space), cb o (FF o) (Zy o y) x * cb o (FF o) (Zy o y) x)
  have a := cb_t o (UU_t o 1) y; have b := cb_t o (FF_t o) (Zy o y)
  --> a : Trial (cb o (UU o 1) y);  b : Trial (cb o (FF o) (Zy o y))
  generalize cb o (UU o 1) y = w at *; generalize cb o (FF o) _ = r at *
  --> w : Space → ℝ;  a : Trial w;  r : Space → ℝ;  b : Trial r
  --> e : … = ((∫ (x : Space), w x * w x) - 2 * ∫ (x : Space), r x * w x) + ∫ (x : Space), r x * r x
  --> ⊢ 0 ≤ (t ^ 2 * ∫ (x : Space), f x ^ 2) + 2 * t * ((∫ (x : Space), w x * f x) - ∫ (x : Space), r x * f x) + (((∫ (x : Space), w x * w x) - 2 * ∫ (x : Space), r x * w x) + ∫ (x : Space), r x * r x)
  have : 0 ≤ ∫ x, (t^2 * f x^2 + 2*t*(w x * f x - r x * f x) + (w x * w x - 2*(r x * w x) + r x * r x)) := integral_nonneg fun x => by
    --> x : Space
    --> ⊢ 0 x ≤ t ^ 2 * f x ^ 2 + 2 * t * (w x * f x - r x * f x) + (w x * w x - 2 * (r x * w x) + r x * r x)
    simp only [Pi.zero_apply]; /-> ⊢ 0 ≤ t ^ 2 * f x ^ 2 + 2 * t * (w x * f x - r x * f x) + (w x * w x - 2 * (r x * w x) + r x * r x) -/ linarith [sq_nonneg (t * f x + w x - r x)]
  splitI at this; /-> this : 0 ≤ (t ^ 2 * ∫ (a : Space), f a ^ 2) + 2 * t * ((∫ (a : Space), w a * f a) - ∫ (a : Space), r a * f a) + (((∫ (a : Space), w a * w a) - 2 * ∫ (a : Space), r a * w a) + ∫ (a : Space), r a * r a) -/ exact this
theorem ax0 : ax 0 = 0 := by ext k; fin_cases k <;> simp [ax]
theorem vo_eq (o x) : vo o x = kap o - ∑ c ∈ range (ncn o), ((if o = 0 then 6 else zch c) * wsum ‖x - ax (nuc c)‖ + (if o = 0 then 0.78 else if c = 0 then 0 else 0.13) * gs 0.1 (nuc c) x) / 0.999952 := by
  rw [vo, sum_comm]; congr 1; refine sc fun c _ => ?_
  --> c : ℕ;  x✝ : c < ncn o  ⊢ ∑ x_1 ∈ range 31, wgt o x_1 c * gs (wg x_1) (nuc c) x = …
  rw [sum_range_succ, add_div, wsum, mul_sum, sum_div]; congr 1
  --> ⊢ ∑ x_1 ∈ range 30, wgt o x_1 c * gs (wg x_1) (nuc c) x = ∑ i ∈ range 30, (if o = 0 then 6 else zch c) * (wc i * rexp (-wg i * ‖x - ax (nuc c)‖ ^ 2)) / 0.999952
  · exact sc fun j hj => by simp only [wgt, hj, if_true, gs]; /-> j : ℕ;  hj : j < 30  ⊢ (if o = 0 then 6 else zch c) * wc j / 0.999952 * rexp (-wg j * ‖x - ax (nuc c)‖ ^ 2) = (if o = 0 then 6 else zch c) * (wc j * rexp (-wg j * ‖x - ax (nuc c)‖ ^ 2)) / 0.999952 -/ ring
  --> ⊢ wgt o 30 c * gs (wg 30) (nuc c) x = … / 0.999952
  · simp only [wgt, wg, lt_irrefl, if_false]; /-> ⊢ … / 0.999952 * gs 0.1 (nuc c) x = (if o = 0 then 0.78 else if c = 0 then 0 else 0.13) * gs 0.1 (nuc c) x / 0.999952 -/ ring
theorem vo0 : vo 0 = fun x => pot0 ‖x - 0‖ := by ext x; rw [vo_eq]; /-> x : Space  ⊢ kap 0 - ∑ c ∈ range (ncn 0), ((if 0 = 0 then 6 else zch c) * wsum ‖x - ax (nuc c)‖ + (if 0 = 0 then 0.78 else if c = 0 then 0 else 0.13) * gs 0.1 (nuc c) x) / 0.999952 = pot0 ‖x - 0‖ -/ simp [kap, ncn, pot0, gs, nuc, ax0]
theorem mo5 {u} (h : u < 9) : mo u < 5 := by unfold mo; omega
theorem step1 (P : Pot.Facts) (H : One.Facts) {f} (hf : Trial f) : 0 ≤ form₁ (vo 0) f f + 0.0056 * (∫ x, f x^2) + 5 * ∑ u ∈ range 9, ∑ k ∈ range (nfs 0 (mo u)), (∫ x, FF 0 u k x * f x)^2 := by
  obtain ⟨p1,p2,c,h,-⟩ := H
  --> p1 : ∀ r < osz 9, umu r < 9 ∧ upl r < nfs 0 (mo (umu r)) ∧ uof (umu r) + upl r = r
  --> p2 : ∀ b < 9, ∀ i < nfs 0 (mo b), uof b + i < osz 9 ∧ umu (uof b + i) = b ∧ upl (uof b + i) = i
  --> c : ∑ l ∈ range 5, (2 * l + 1) * nnd l ≤ osz 9
  --> h : ∀ m < 5, (psd (nfs 0 m) fun k l => -MUQ 0 m k l - kd k l) ∧ (psd (nfs 0 m) fun k l => 448e-5 * kd k l - MRR 0 m k l) ∧ ∀ k < nfs 0 m, ∀ l < nfs 0 m, Zm 0 m k l = kd k l
  have p : Part (osz 9) 9 umu upl uof fun u => nfs 0 (mo u) := ⟨p1,p2⟩
  have c := count0 P c; rw [← vo0] at c
  --> c : IndexLE Trial (fun f => form₁ (vo 0) f f) (osz 9)
  have A := (isL2Form_form₁ (vo_w 0)).toIsForm.finite_rank_le (u := fun r => UU 0 0 (umu r) (upl r)) (d := fun _ => 1) c (fun _ _ => UU_t _ _ _ _) (by simp) (by
    --> ⊢ psd (osz 9) fun i j => -form₁ (vo 0) (UU 0 0 (umu i) (upl i)) (UU 0 0 (umu j) (upl j)) - if i = j then 1 else 0
    refine psd_congr (psd_of_blocks (size := fun u => nfs 0 (mo u)) (fun u hu => (h _ (mo5 hu)).1) umu upl fun i hi => ⟨(p1 i hi).1, (p1 i hi).2.1⟩) fun i hi j hj => ?_
    --> i : ℕ;  hi : i < osz 9;  j : ℕ;  hj : j < osz 9
    --> ⊢ (if umu i = umu j then -MUQ 0 (mo (umu i)) (upl i) (upl j) - kd (upl i) (upl j) else 0) = …
    rw [form₁_comm, UU_form _ _ _ (UU_t _ _ _ _), ic fun _ => mul_comm _ _, (grs 0).2.2.2.1.e _ _ _ _ (p1 i hi).2.1, kd_eq]
    --> ⊢ (if umu i = umu j then -MUQ 0 (mo (umu i)) (upl i) (upl j) - if upl i = upl j then 1 else 0 else 0) = (-if umu i = umu j then MUQ 0 (mo (umu i)) (upl i) (upl j) else 0) - if i = j then 1 else 0
    have a := (p1 i hi).2.2; have b := (p1 j hj).2.2; clear * - a b; grind) f hf
  --> A : 0 ≤ form₁ (vo 0) f f + ∑ i ∈ range (osz 9), form₁ (vo 0) (UU 0 0 (umu i) (upl i)) f ^ 2 / 1
  let y (u k : ℕ) := (∫ x, UU 0 1 u k x * f x) - ∫ x, FF 0 u k x * f x
  have B := resid 0 y hf (-0.00448)
  --> B : 0 ≤ ((-448e-5) ^ 2 * ∫ (x : Space), f x ^ 2) + 2 * -448e-5 * ((∫ (x : Space), cb 0 (UU 0 1) y x * f x) - ∫ (x : Space), cb 0 (FF 0) (Zy 0 y) x * f x) + ∑ u ∈ range 9, quad (nfs 0 (mo u)) (MRR 0 (mo u)) (y u)
  have e : (∫ x, cb 0 (UU 0 1) y x * f x) - ∫ x, cb 0 (FF 0) (Zy 0 y) x * f x = ∑ u ∈ range 9, dot (nfs 0 (mo u)) (y u) (y u) := by
    rw [cb_int 0 (UU_t 0 1) _ hf, cb_int 0 (FF_t 0) _ hf]; simp only [dot, ← sum_sub_distrib]
    --> ⊢ ∑ x ∈ range 9, ∑ x_1 ∈ range (nfs 0 (mo x)), ((y x x_1 * ∫ (x_2 : Space), UU 0 1 x x_1 x_2 * f x_2) - Zy 0 y x x_1 * ∫ (x_2 : Space), FF 0 x x_1 x_2 * f x_2) = ∑ u ∈ range 9, ∑ i ∈ range (nfs 0 (mo u)), y u i * y u i
    refine sc fun u hu => sc fun k hk => ?_
    --> u : ℕ;  hu : u < 9;  k : ℕ;  hk : k < nfs 0 (mo u)
    --> ⊢ (y u k * ∫ (x : Space), UU 0 1 u k x * f x) - Zy 0 y u k * ∫ (x : Space), FF 0 u k x * f x = y u k * y u k
    rw [Zy, mv, sc fun l hl => by rw [(h _ (mo5 hu)).2.2 k hk l hl], sum_kd hk, ← mul_sub]
  have C := sl fun u hu => quad_le (h _ (mo5 hu)).2.1 (y u)
  --> C : ∑ i ∈ range 9, quad (nfs 0 (mo i)) (MRR 0 (mo i)) (y i) ≤ ∑ i ∈ range 9, quad (nfs 0 (mo i)) (fun i j => 448e-5 * kd i j) (y i)
  simp only [quad_mul, quad_kd, ← mul_sum] at C
  --> C : … ≤ 448e-5 * ∑ i ∈ range 9, dot (nfs 0 (mo i)) (y i) (y i)
  have D : ∑ r ∈ range (osz 9), form₁ (vo 0) (UU 0 0 (umu r) (upl r)) f ^2 / 1 ≤ 5 * (∑ u ∈ range 9, ∑ k ∈ range (nfs 0 (mo u)), (∫ x, FF 0 u k x * f x)^2) + 1.25 * ∑ u ∈ range 9, dot (nfs 0 (mo u)) (y u) (y u) := by
    rw [p.sum]; simp only [dot, mul_sum, ← sum_add_distrib]; refine sl fun u hu => sl fun k hk => ?_
    --> u : ℕ;  hu : u < 9;  k : ℕ;  hk : k < nfs 0 (mo u)
    --> ⊢ form₁ (vo 0) (UU 0 0 (umu (uof u + k)) (upl (uof u + k))) f ^ 2 / 1 ≤ 5 * … + 1.25 * (y u k * y u k)
    simp only [p2 u hu k hk, UU_form _ _ _ hf, y]
    --> ⊢ (∫ (x : Space), UU 0 1 u k x * f x) ^ 2 / 1 ≤ … + 1.25 * (((∫ (x : Space), UU 0 1 u k x * f x) - ∫ (x : Space), FF 0 u k x * f x) * ((∫ (x : Space), UU 0 1 u k x * f x) - ∫ (x : Space), FF 0 u k x * f x))
    linarith [sq_nonneg ((∫ x, UU 0 1 u k x * f x) - 5 * ∫ x, FF 0 u k x * f x)]
  rw [e] at B; /-> B : 0 ≤ … + 2 * -448e-5 * ∑ u ∈ range 9, dot (nfs 0 (mo u)) (y u) (y u) + … -/ linarith
theorem sum_mul_range (a b : ℕ) (f : ℕ → ℝ) : ∑ i ∈ range (a*b), f i = ∑ c ∈ range a, ∑ k ∈ range b, f (b*c+k) := by
  rw [← sum_range_div_mod]; simp only [Nat.div_add_mod]
theorem coercive (P : Pot.Facts) (H : One.Facts) {f} (hf : Trial f) : 0.0224 * (∫ x, f x^2) ≤ form₁ (vo 1) f f + ∑ u ∈ range 9, ∑ k ∈ range (nfs 1 (mo u)), pen (mo u) k * (∫ x, FF 1 u k x * f x)^2 := by
  let v (c : ℕ) (x : Space) := pot0 ‖x - ax (nuc c)‖
  have vt (c) : Tempered (v c) := pot0_t _
  have A (c) (hc : c < 3) : 0 ≤ (∫ x, gradSq f x)/2 + (∫ x, v c x * f x^2) + 0.0056 * (∫ x, f x^2) + 5 * ∑ u ∈ range 9, ∑ k ∈ range (nfs 0 (mo u)), (∫ x, FF 1 u (fxi (mo u) c k) x * f x)^2 := by
    have t : Trial fun x => f (x - -ax (nuc c)) := hf.comp (by fun_prop)
    have T (g : Space → ℝ) := (integral_sub_right_eq_self (μ := volume) g (ax (nuc c))).symm
    --> T : ∀ (g : Space → ℝ), ∫ (x : Space), g x = ∫ (x : Space), g (x - ax (nuc c))
    refine (step1 P H t).trans_eq ?_
    --> ⊢ ((form₁ (vo 0) (fun x => f (x - -ax (nuc c))) fun x => f (x - -ax (nuc c))) + 56e-4 * ∫ (x : Space), f (x - -ax (nuc c)) ^ 2) + 5 * ∑ u ∈ range 9, ∑ k ∈ range (nfs 0 (mo u)), (∫ (x : Space), FF 0 u k x * f (x - -ax (nuc c))) ^ 2 = …
    rw [form₁_self (vo_w 0) t]; simp only [gradSq, pd_translate]; congr 2
    --> ⊢ (∫ (x : Space), ∑ x_1, pd (unit x_1) f (x - -ax (nuc c)) ^ 2) / 2 + ∫ (x : Space), vo 0 x * f (x - -ax (nuc c)) ^ 2 = (∫ (x : Space), ∑ k, pd (unit k) f x ^ 2) / 2 + ∫ (x : Space), v c x * f x ^ 2
    · congr 1
      --> ⊢ (∫ (x : Space), ∑ x_1, pd (unit x_1) f (x - -ax (nuc c)) ^ 2) / 2 = (∫ (x : Space), ∑ k, pd (unit k) f x ^ 2) / 2
      · rw [T]; /-> ⊢ (∫ (x : Space), ∑ x_1, pd (unit x_1) f (x - ax (nuc c) - -ax (nuc c)) ^ 2) / 2 = … -/ simp
      --> ⊢ ∫ (x : Space), vo 0 x * f (x - -ax (nuc c)) ^ 2 = ∫ (x : Space), v c x * f x ^ 2
      · rw [T]; /-> ⊢ ∫ (x : Space), vo 0 (x - ax (nuc c)) * f (x - ax (nuc c) - -ax (nuc c)) ^ 2 = ∫ (x : Space), v c x * f x ^ 2 -/ simp [vo0, v]
    --> ⊢ 56e-4 * ∫ (x : Space), f (x - -ax (nuc c)) ^ 2 = 56e-4 * ∫ (x : Space), f x ^ 2
    · rw [T]; /-> ⊢ 56e-4 * ∫ (x : Space), f (x - ax (nuc c) - -ax (nuc c)) ^ 2 = 56e-4 * ∫ (x : Space), f x ^ 2 -/ simp
    --> ⊢ ∑ u ∈ range 9, ∑ k ∈ range (nfs 0 (mo u)), (∫ (x : Space), FF 0 u k x * f (x - -ax (nuc c))) ^ 2 = ∑ u ∈ range 9, ∑ k ∈ range (nfs 0 (mo u)), (∫ (x : Space), FF 1 u (fxi (mo u) c k) x * f x) ^ 2
    refine sc fun u hu => sc fun k hk => ?_
    --> u : ℕ;  hu : u < 9;  k : ℕ;  hk : k < nfs 0 (mo u)
    --> ⊢ (∫ (x : Space), FF 0 u k x * f (x - -ax (nuc c))) ^ 2 = (∫ (x : Space), FF 1 u (fxi (mo u) c k) x * f x) ^ 2
    obtain ⟨a,b,d⟩ := H.2.2.2.2.2.1 _ (mo5 hu) c hc k hk
    --> a : fln 1 (mo u) (fxi (mo u) c k) = fln 0 (mo u) k
    --> b : frw 1 (mo u) (fxi (mo u) c k) = frw 0 (mo u) k
    --> d : ∀ i < fln 0 (mo u) k, pa 1 (mo u) (fsa 1 (mo u) (fxi (mo u) c k) + i) = pa 0 (mo u) (fsa 0 (mo u) k + i) ∧ pz 1 (mo u) (fsa 1 (mo u) (fxi (mo u) c k) + i) = pz 0 (mo u) (fsa 0 (mo u) k + i) + 400 * c ∧ pz 0 (mo u) (fsa 0 (mo u) k + i) < 400
    rw [T]; congr 1; refine ic fun x => ?_; congr 1; swap; /-> x : Space  ⊢ f (x - ax (nuc c) - -ax (nuc c)) = f x -/ · simp
    --> x : Space  ⊢ FF 0 u k (x - ax (nuc c)) = FF 1 u (fxi (mo u) c k) x
    rw [FF, FF, a]; refine sc fun i hi => ?_
    --> i : ℕ;  hi : i < fln 0 (mo u) k
    --> ⊢ fcf 0 (mo u) k i * pf 0 u 0 (fsa 0 (mo u) k + i) (x - ax (nuc c)) = fcf 1 (mo u) (fxi (mo u) c k) i * pf 1 u 0 (fsa 1 (mo u) (fxi (mo u) c k) + i) x
    obtain ⟨d,e,g⟩ := d i hi
    --> d : pa 1 (mo u) (fsa 1 (mo u) (fxi (mo u) c k) + i) = pa 0 (mo u) (fsa 0 (mo u) k + i)
    --> e : pz 1 (mo u) (fsa 1 (mo u) (fxi (mo u) c k) + i) = pz 0 (mo u) (fsa 0 (mo u) k + i) + 400 * c
    --> g : pz 0 (mo u) (fsa 0 (mo u) k + i) < 400
    rw [pf0, pf0, d, e]; generalize pz 0 _ _ = z at *; congr 1
    --> z : ℕ;  e : pz 1 (mo u) (fsa 1 (mo u) (fxi (mo u) c k) + i) = z + 400 * c;  g : z < 400
    --> ⊢ fcf 0 (mo u) k i = fcf 1 (mo u) (fxi (mo u) c k) i
    · rw [fcf, fcf, b]; /-> ⊢ (if 0 = 1 ∧ k < nlo (mo u) then oc (mo u) k i else fdt (mo u) (frw 0 (mo u) k) i) = if 1 = 1 ∧ fxi (mo u) c k < nlo (mo u) then oc (mo u) (fxi (mo u) c k) i else fdt (mo u) (frw 0 (mo u) k) i -/ simp [fxi]
    --> z : ℕ;  e : pz 1 (mo u) (fsa 1 (mo u) (fxi (mo u) c k) + i) = z + 400 * c;  g : z < 400
    --> ⊢ prim u (pa 0 (mo u) (fsa 0 (mo u) k + i)) z (x - ax (nuc c)) = prim u (pa 0 (mo u) (fsa 0 (mo u) k + i)) (z + 400 * c) x
    · simp only [prim, dens, zb, zc, Nat.add_mul_mod_self_left, show (z+400*c)/400 = c by omega, show z/400 = 0 by omega, show cw (x - ax (nuc c)) = cw x by simp [cw, ax], gz]
      --> ⊢ Y u (cw x) * rad 0 (ea (pa 0 (mo u) (fsa 0 (mo u) k + i))) (cw x) * rexp ((-if 0 < deb (z % 400) then deb (z % 400) else 1) * ((x - ax (nuc c)).ofLp 2 - (dec (z % 400) + nuc 0)) ^ 2) = Y u (cw x) * rad 0 (ea (pa 0 (mo u) (fsa 0 (mo u) k + i))) (cw x) * rexp ((-if 0 < deb (z % 400) then deb (z % 400) else 1) * (x.ofLp 2 - (dec (z % 400) + nuc c)) ^ 2)
      congr 4; simp [ax, show nuc 0 = 0 from rfl]; /-> ⊢ x.ofLp 2 - nuc c - dec (z % 400) = x.ofLp 2 - (dec (z % 400) + nuc c) -/ ring
  have B : ∫ x, (4/6 * (v 0 x * f x^2) + 1/6 * (v 1 x * f x^2) + 1/6 * (v 2 x * f x^2) + 0.028 * f x^2) ≤ ∫ x, vo 1 x * f x^2 := by
    refine integral_mono (by clear_value v; fun_prop) (by fun_prop) fun x => ?_
    --> x : Space  ⊢ … ≤ vo 1 x * f x ^ 2
    have : 0 ≤ gs 0.1 (nuc 0) x * f x^2 := by unfold gs; /-> ⊢ 0 ≤ rexp (-0.1 * ‖x - ax (nuc 0)‖ ^ 2) * f x ^ 2 -/ positivity
    simp only [vo_eq, v, pot0, gs] at this ⊢
    --> this : 0 ≤ rexp (-0.1 * ‖x - ax (nuc 0)‖ ^ 2) * f x ^ 2  ⊢ (long)
    norm_num [ncn, sum_range_succ, kap, zch] at this ⊢; /-> this : 0 ≤ rexp (-(1 / 10 * ‖x - ax (nuc 0)‖ ^ 2)) * f x ^ 2  ⊢ (long) -/ linarith
  clear_value v; splitI at B
  --> B : (((4 / 6 * ∫ (a : Space), v 0 a * f a ^ 2) + 1 / 6 * ∫ (a : Space), v 1 a * f a ^ 2) + 1 / 6 * ∫ (a : Space), v 2 a * f a ^ 2) + 28e-3 * ∫ (a : Space), f a ^ 2 ≤ ∫ (x : Space), vo 1 x * f x ^ 2
  have C : ∑ u ∈ range 9, ∑ k ∈ range (nfs 1 (mo u)), pen (mo u) k * (∫ x, FF 1 u k x * f x)^2 = ∑ c ∈ range 3, 5/6 * zch c * ∑ u ∈ range 9, ∑ k ∈ range (nfs 0 (mo u)), (∫ x, FF 1 u (fxi (mo u) c k) x * f x)^2 := by
    simp only [mul_sum]; rw [sum_comm (s := range 3)]; refine sc fun u hu => ?_
    --> u : ℕ;  hu : u < 9
    --> ⊢ … = ∑ x ∈ range 3, ∑ i ∈ range (nfs 0 (mo u)), 5 / 6 * zch x * (∫ (x_1 : Space), FF 1 u (fxi (mo u) x i) x_1 * f x_1) ^ 2
    rw [(H.2.2.2.2.1 _ (mo5 hu)).1, sum_range_add, sum_eq_zero fun k hk => by simp [pen, mem_range.1 hk], zero_add, sum_mul_range]
    --> ⊢ ∑ c ∈ range 3, ∑ k ∈ range (nfs 0 (mo u)), pen (mo u) (nlo (mo u) + (nfs 0 (mo u) * c + k)) * (∫ (x : Space), FF 1 u (nlo (mo u) + (nfs 0 (mo u) * c + k)) x * f x) ^ 2 = …
    refine sc fun c _ => sc fun k hk => ?_
    --> c : ℕ;  x✝ : c < 3;  k : ℕ;  hk : k < nfs 0 (mo u)
    --> ⊢ … = 5 / 6 * zch c * (∫ (x : Space), FF 1 u (fxi (mo u) c k) x * f x) ^ 2
    simp [pen, fxi, Nat.mul_add_div (show 0 < nfs 0 (mo u) by omega), Nat.div_eq_of_lt hk]
  rw [C, form₁_self (vo_w 1) hf, sum_range_succ, sum_range_succ, sum_range_one, show zch 0 = 4 from rfl, show zch 1 = 1 by simp [zch], show zch 2 = 1 by simp [zch]]
  linarith [A 0 (by omega), A 1 (by omega), A 2 (by omega)]
theorem one_body (O : Orb.Facts) (P : Pot.Facts) (H : One.Facts) {f} (hf : Trial f) : quad NO hO (fun p => ∫ x, orb p x * f x) ≤ form₁ (vo 1) f f := by
  let y (u k : ℕ) := ∫ x, FF 1 u k x * f x
  have tu := cb_t 1 (UU_t 1 0) y
  --> tu : Trial (cb 1 (UU 1 0) y)
  let q (x : Space) := -1 * cb 1 (UU 1 0) y x + f x
  have tm : Trial fun x => -1 * cb 1 (UU 1 0) y x := tu.const_mul _
  have tq : Trial q := tm.add hf
  have lin {g} (hg : Trial g) : ∫ x, g x * q x = (∫ x, g x * f x) - ∫ x, g x * cb 1 (UU 1 0) y x := by
    rw [← integral_sub (by fun_prop) (by generalize cb 1 (UU 1 0) y = w at tu; fun_prop)]; /-> ⊢ ∫ (x : Space), g x * q x = ∫ (a : Space), g a * f a - g a * cb 1 (UU 1 0) y a -/ exact ic fun x => by simp only [q]; /-> x : Space  ⊢ g x * (-1 * cb 1 (UU 1 0) y x + f x) = g x * f x - g x * cb 1 (UU 1 0) y x -/ ring
  have E {u k} (hu : u < 9) (hk : k < nfs 1 (mo u)) : ∫ x, FF 1 u k x * q x = mv (nfs 1 (mo u)) (MEE 1 (mo u)) (y u) k := by
    rw [lin (FF_t _ _ _), (grs 1).2.1.one y hu hk]; simp only [mv, MEE, sub_mul, sum_sub_distrib, sum_kd hk]; /-> ⊢ (∫ (x : Space), FF 1 u k x * f x) - ∑ j ∈ range (nfs 1 (mo u)), MFU 1 (mo u) k j * y u j = y u k - ∑ x ∈ range (nfs 1 (mo u)), MFU 1 (mo u) k x * y u x -/ rfl
  have A := coercive P H tq
  --> A : 224e-4 * ∫ (x : Space), q x ^ 2 ≤ form₁ (vo 1) q q + ∑ u ∈ range 9, ∑ k ∈ range (nfs 1 (mo u)), pen (mo u) k * (∫ (x : Space), FF 1 u k x * q x) ^ 2
  have B := resid 1 y tq 0.0224
  --> B : 0 ≤ (224e-4 ^ 2 * ∫ (x : Space), q x ^ 2) + 2 * 224e-4 * ((∫ (x : Space), cb 1 (UU 1 1) y x * q x) - ∫ (x : Space), cb 1 (FF 1) (Zy 1 y) x * q x) + ∑ u ∈ range 9, quad (nfs 1 (mo u)) (MRR 1 (mo u)) (y u)
  have F {g} (hg : Trial g) : form₁ (vo 1) q g = -1 * (∫ x, cb 1 (UU 1 1) y x * g x) + form₁ (vo 1) f g := by
    rw [form₁_add (vo_w 1) tm hf hg, form₁_const_mul, cb_form _ _ hg]
  rw [F tq, form₁_comm, F hf] at A
  --> A : 224e-4 * ∫ (x : Space), q x ^ 2 ≤ (-1 * ∫ (x : Space), cb 1 (UU 1 1) y x * q x) + ((-1 * ∫ (x : Space), cb 1 (UU 1 1) y x * f x) + form₁ (vo 1) f f) + …
  have L := lin (cb_t 1 (UU_t 1 1) y)
  --> L : ∫ (x : Space), cb 1 (UU 1 1) y x * q x = (∫ (x : Space), cb 1 (UU 1 1) y x * f x) - ∫ (x : Space), cb 1 (UU 1 1) y x * cb 1 (UU 1 0) y x
  have G := (grs 1).2.2.2.1.two y y; rw [ic fun _ => mul_comm _ _] at G
  --> G : ∫ (x : Space), cb 1 (UU 1 1) y x * cb 1 (UU 1 0) y x = ∑ u ∈ range 9, dot (nfs 1 (mo u)) (y u) (mv (nfs 1 (mo u)) (MUQ 1 (mo u)) (y u))
  rw [cb_int 1 (FF_t 1) _ tq] at B
  --> B : 0 ≤ … + 2 * 224e-4 * (… - ∑ u ∈ range 9, dot (nfs 1 (mo u)) (Zy 1 y u) fun k => ∫ (x : Space), FF 1 u k x * q x) + …
  have C (u) (hu : u < 9) : quad (nlo (mo u)) (hM (mo u)) (fun i => ∫ x, orb (oof u + i) x * f x) ≤ dot (nfs 1 (mo u)) (y u) (mv (nfs 1 (mo u)) (MUQ 1 (mo u)) (y u)) + 2 * dot (nfs 1 (mo u)) (Zy 1 y u) (fun k => ∫ x, FF 1 u k x * q x) - (∑ k ∈ range (nfs 1 (mo u)), pen (mo u) k * (∫ x, FF 1 u k x * q x)^2) - 1/0.0224 * quad (nfs 1 (mo u)) (MRR 1 (mo u)) (y u) := by
    obtain ⟨n,l⟩ := H.2.2.2.2.1 _ (mo5 hu)
    --> n : nfs 1 (mo u) = nlo (mo u) + 3 * nfs 0 (mo u)
    --> l : ∀ k < nlo (mo u), fln 1 (mo u) k = lnp (mo u) ∧ ∀ i < lnp (mo u), pa 1 (mo u) (fsa 1 (mo u) k + i) = lia (mo u) i ∧ pz 1 (mo u) (fsa 1 (mo u) k + i) = liz (mo u) i
    refine le_of_eq_of_le ?_ ((quad_le (H.2.2.2.2.2.2.1 _ (mo5 hu)) (y u)).trans_eq ?_)
    --> ⊢ … = quad (nfs 1 (mo u)) (fun i j => if i < nlo (mo u) ∧ j < nlo (mo u) then hM (mo u) i j else 0) (y u)
    · rw [quad_c (y := y u)]
      --> ⊢ quad (nlo (mo u)) (hM (mo u)) (y u) = …
      · simp only [quad, n, sum_range_add]; simp
        --> ⊢ ∑ i ∈ range (nlo (mo u)), ∑ j ∈ range (nlo (mo u)), y u i * hM (mo u) i j * y u j = ∑ x ∈ range (nlo (mo u)), ∑ x_1 ∈ range (nlo (mo u)), if x < nlo (mo u) ∧ x_1 < nlo (mo u) then y u x * hM (mo u) x x_1 * y u x_1 else 0
        exact sc fun i hi => sc fun j hj => by simp [hi, hj]
      --> ⊢ ∀ i < nlo (mo u), ∫ (x : Space), orb (oof u + i) x * f x = y u i
      intro k hk; refine ic fun x => ?_; congr 1
      --> k : ℕ;  hk : k < nlo (mo u);  x : Space  ⊢ orb (oof u + k) x = FF 1 u k x
      simp only [orb, O.2.1 u hu k hk, ob, FF, (l k hk).1]
      --> ⊢ ∑ x_1 ∈ range (lnp (mo u)), oc (mo u) k x_1 * prim u (lia (mo u) x_1) (liz (mo u) x_1) x = ∑ x_1 ∈ range (lnp (mo u)), fcf 1 (mo u) k x_1 * pf 1 u 0 (fsa 1 (mo u) k + x_1) x
      exact sc fun i hi => by simp [pf0, (l k hk).2 i hi, fcf, hk]
    --> ⊢ quad (nfs 1 (mo u)) (fun i j => MUQ 1 (mo u) i j + 2 * ∑ i_1 ∈ range (nfs 1 (mo u)), Zm 1 (mo u) i_1 i * MEE 1 (mo u) i_1 j - ∑ i_1 ∈ range (nfs 1 (mo u)), MEE 1 (mo u) i_1 i * MDE 1 (mo u) i_1 j - 1 / 224e-4 * MRR 1 (mo u) i j) (y u) = …
    · rw [quad_sub, quad_sub, quad_add, quad_mul, quad_mul, quad_tm (Zm _ _) (MEE _ _), quad_tm (MEE _ _) (MDE _ _), quad_bil, bil_dot]; congr 2
      --> ⊢ … + 2 * dot (nfs 1 (mo u)) (mv (nfs 1 (mo u)) (Zm 1 (mo u)) (y u)) (mv (nfs 1 (mo u)) (MEE 1 (mo u)) (y u)) = dot (nfs 1 (mo u)) (y u) (mv (nfs 1 (mo u)) (MUQ 1 (mo u)) (y u)) + …
      · congr 2; /-> ⊢ dot (nfs 1 (mo u)) (mv (nfs 1 (mo u)) (Zm 1 (mo u)) (y u)) (mv (nfs 1 (mo u)) (MEE 1 (mo u)) (y u)) = dot (nfs 1 (mo u)) (Zy 1 y u) fun k => ∫ (x : Space), FF 1 u k x * q x -/ exact sc fun k hk => by simp only [E hu hk, Zy]
      --> ⊢ dot (nfs 1 (mo u)) (mv (nfs 1 (mo u)) (MEE 1 (mo u)) (y u)) (mv (nfs 1 (mo u)) (MDE 1 (mo u)) (y u)) = …
      · exact sc fun k hk => by rw [E hu hk]; simp only [mv, MDE, mul_assoc, ← mul_sum]; /-> k : ℕ;  hk : k < nfs 1 (mo u)  ⊢ (∑ j ∈ range (nfs 1 (mo u)), MEE 1 (mo u) k j * y u j) * (pen (mo u) k * ∑ i ∈ range (nfs 1 (mo u)), MEE 1 (mo u) k i * y u i) = pen (mo u) k * (∑ j ∈ range (nfs 1 (mo u)), MEE 1 (mo u) k j * y u j) ^ 2 -/ ring
  have C := sl C
  --> C : (∑ i ∈ range 9, quad (nlo (mo i)) (hM (mo i)) fun i_1 => ∫ (x : Space), orb (oof i + i_1) x * f x) ≤ ∑ i ∈ range 9, ((dot (nfs 1 (mo i)) (y i) (mv (nfs 1 (mo i)) (MUQ 1 (mo i)) (y i)) + 2 * dot (nfs 1 (mo i)) (Zy 1 y i) fun k => ∫ (x : Space), FF 1 i k x * q x) - ∑ k ∈ range (nfs 1 (mo i)), pen (mo i) k * (∫ (x : Space), FF 1 i k x * q x) ^ 2 - 1 / 224e-4 * quad (nfs 1 (mo i)) (MRR 1 (mo i)) (y i))
  simp only [sum_sub_distrib, sum_add_distrib, ← mul_sum] at C
  --> C : … ≤ (∑ x ∈ range 9, dot (nfs 1 (mo x)) (y x) (mv (nfs 1 (mo x)) (MUQ 1 (mo x)) (y x)) + 2 * ∑ i ∈ range 9, …) - ∑ x ∈ range 9, ∑ k ∈ range (nfs 1 (mo x)), pen (mo x) k * (∫ (x_1 : Space), FF 1 x k x_1 * q x_1) ^ 2 - 1 / 224e-4 * ∑ i ∈ range 9, …
  refine ((opart O).quad (fun u => hM (mo u)) _).trans_le ?_
  --> ⊢ (∑ b ∈ range 9, quad (nlo (mo b)) (hM (mo b)) fun i => ∫ (x : Space), orb (oof b + i) x * f x) ≤ form₁ (vo 1) f f
  linarith
end W
end
end

-- Module Eri
def Eri.Facts : Prop :=
  ((∀ «m» : ℕ, «m» < (8 : ℕ) → ((Numerics.«lnp» «m») ≤ (64 : ℕ))) ∧ (∀ «p» : ℕ, «p» < (Numerics.«NO») → (((Numerics.«omu» «p») < (9 : ℕ)) ∧ ((Numerics.«opl» «p») < (64 : ℕ))))) ∧
  True
section
noncomputable section
namespace W
open QM Numerics Finset Real
def BB (f g : Space → ℝ) := ∫ x, ∫ y, f x * g y * Om ‖x-y‖
theorem kint {f g : Space → ℝ} (hf : Trial f) (hg : Trial g) (t) : Integrable (fun p : Space × Space => f p.1 * g p.2 * rexp (-og t * ‖p.1-p.2‖^2)) (volume.prod volume) :=
  (hf.integrable.mul_prod hg.integrable).mul_bdd (c := 1) (Continuous.aestronglyMeasurable (by fun_prop)) (.of_forall fun p => by
    --> ⊢ ‖rexp (-og t * ‖p.1 - p.2‖ ^ 2)‖ ≤ 1
    simpa using mul_nonneg (og_nn t) (sq_nonneg ‖p.1-p.2‖))
theorem oint {f g : Space → ℝ} (hf : Trial f) (hg : Trial g) : Integrable (fun p : Space × Space => f p.1 * g p.2 * Om ‖p.1-p.2‖) (volume.prod volume) := by
  simp only [Om, mul_sum, mul_left_comm _ (ow _)]
  --> ⊢ Integrable (fun p => ∑ x ∈ range 14, ow x * (f p.1 * g p.2 * rexp (-og x * ‖p.1 - p.2‖ ^ 2))) (volume.prod volume)
  exact integrable_finsetSum _ fun t _ => (kint hf hg t).const_mul _
theorem BB_prod {f g : Space → ℝ} (hf : Trial f) (hg : Trial g) : BB f g = ∫ p : Space × Space, f p.1 * g p.2 * Om ‖p.1-p.2‖ ∂volume.prod volume := (integral_prod _ (oint hf hg)).symm
theorem BB_comm {f g : Space → ℝ} (hf : Trial f) (hg : Trial g) : BB f g = BB g f := by
  rw [BB, integral_integral_swap (oint hf hg)]
  --> ⊢ ∫ (y : Space) (x : Space), f x * g y * Om ‖x - y‖ = BB g f
  exact ic fun x => ic fun y => by rw [norm_sub_rev]; /-> x y : Space  ⊢ f y * g x * Om ‖x - y‖ = g x * f y * Om ‖x - y‖ -/ ring
theorem BB_sum {f : ℕ → Space → ℝ} {g} (hf : ∀ i, Trial (f i)) (hg : Trial g) (n) (c : ℕ → ℝ) :
    BB (fun x => ∑ i ∈ range n, c i * f i x) g = ∑ i ∈ range n, c i * BB (f i) g := by
  rw [BB_prod (by fun_prop) hg]; simp only [BB_prod (hf _) hg, sum_mul, mul_assoc (c _), ← integral_const_mul]
  --> ⊢ ∫ (p : Space × Space), ∑ x ∈ range n, c x * (f x p.1 * g p.2 * Om ‖p.1 - p.2‖) ∂volume.prod volume = ∑ x ∈ range n, ∫ (a : Space × Space), c x * (f x a.1 * g a.2 * Om ‖a.1 - a.2‖) ∂volume.prod volume
  exact integral_finsetSum _ fun i _ => (oint (hf i) hg).const_mul _
def D0 (u c : ℕ) (x : Space) := dpk (cA c) (cB c) (cX c) (cY c) * dens u ((cA c + cB c - cM c)/2) (dpa (cA c) (cB c) (cX c) (cY c)) (dpb (cA c) (cB c) (cX c) (cY c)) (dpc (cA c) (cB c) (cX c) (cY c)) x
theorem dpa_pos (a b c d) : 0 < dpa a b c d := add_pos (ea_pos _) (ea_pos _)
theorem dpb_pos (a b c d) : 0 < dpb a b c d := add_pos (zb_pos _) (zb_pos _)
theorem D0_t (u c) : Trial (D0 u c) := (dens_trial (dpa_pos _ _ _ _) (dpb_pos _ _ _ _) _ _ _).const_mul _
def Rf (m i : ℕ) (x : Space) := rad 0 (ea (lia m i)) (cw x) * gz (zb (liz m i)) (zc (liz m i)) (x 2)
theorem D0_eq (u c x) : D0 u c x = Y u (cw x) * (‖cw x‖^2)^((cA c + cB c - cM c)/2) * (Rf (cA c) (cX c) x * Rf (cB c) (cY c) x) := by
  rw [Rf, Rf, mul_mul_mul_comm (rad _ _ _), rad_mul, gz_mul (dpb_pos _ _ _ _)]
  simp only [D0, dens, dpk, dpa, dpb, dpc, rad]; ring
theorem cod_d {M m l x y} (a : m < 8) (b : l < 8) (c : x < 64) (d : y < 64) : cM (cod M m l x y) = M ∧ cA (cod M m l x y) = m ∧ cB (cod M m l x y) = l ∧ cX (cod M m l x y) = x ∧ cY (cod M m l x y) = y := by
  simp only [cM,cA,cB,cX,cY,cod]; /-> ⊢ (M * 262144 + m * 32768 + l * 4096 + x * 64 + y) / 262144 = M ∧ (M * 262144 + m * 32768 + l * 4096 + x * 64 + y) / 32768 % 8 = m ∧ (M * 262144 + m * 32768 + l * 4096 + x * 64 + y) / 4096 % 8 = l ∧ (M * 262144 + m * 32768 + l * 4096 + x * 64 + y) / 64 % 64 = x ∧ (M * 262144 + m * 32768 + l * 4096 + x * 64 + y) % 64 = y -/ omega
theorem ctr_d (c) {i} (h : i < 64) : cM (ctr c i) = cM c ∧ cA (ctr c i) = cB c ∧ cB (ctr c i) = cA c ∧ cX (ctr c i) = i ∧ cY (ctr c i) = cX c :=
  cod_d (Nat.mod_lt _ (by omega)) (Nat.mod_lt _ (by omega)) h (Nat.mod_lt _ (by omega))
theorem can_d (u c) : cM (can c) = cM c ∧ D0 u (can c) = D0 u c := by
  have := ctr_d c (i := cY c) (Nat.mod_lt _ (by omega))
  --> this : cM (ctr c (cY c)) = cM c ∧ cA (ctr c (cY c)) = cB c ∧ cB (ctr c (cY c)) = cA c ∧ cX (ctr c (cY c)) = cY c ∧ cY (ctr c (cY c)) = cX c
  rcases max_choice c (ctr c (cY c)) with h | h <;> rw [can, h]
  --> h : max c (ctr c (cY c)) = c  ⊢ cM c = cM c ∧ D0 u c = D0 u c
  · simp
  --> h : max c (ctr c (cY c)) = ctr c (cY c)  ⊢ cM (ctr c (cY c)) = cM c ∧ D0 u (ctr c (cY c)) = D0 u c
  · refine ⟨this.1, funext fun x => ?_⟩; simp only [D0_eq, this, add_comm (cB c)]; /-> x : Space  ⊢ Y u (cw x) * (‖cw x‖ ^ 2) ^ ((cA c + cB c - cM c) / 2) * (Rf (cB c) (cY c) x * Rf (cA c) (cX c) x) = Y u (cw x) * (‖cw x‖ ^ 2) ^ ((cA c + cB c - cM c) / 2) * (Rf (cA c) (cX c) x * Rf (cB c) (cY c) x) -/ ring
def St (F : ℕ → ℕ → Space → ℝ) (u c : ℕ) (x : Space) := ∑ i ∈ range (lnp (cB c)), oc (cB c) (cY c) i * F u (ctr c i) x
structure Is (T : ℕ → ℕ → ℝ) (F G : ℕ → ℕ → Space → ℝ) : Prop where
  f : ∀ u c, Trial (F u c)
  g : ∀ u c, Trial (G u c)
  e : ∀ u v c d, cM c = mo u → cM d = mo v → BB (F u c) (G v d) = if u = v then T c d else 0
theorem Is.swap {T F G} (h : Is T F G) : Is (fun c d => T d c) G F := ⟨h.g, h.f, fun u v c d a b => by
  --> ⊢ BB (G u c) (F v d) = if u = v then T d c else 0
  rw [BB_comm (h.g _ _) (h.f _ _), h.e _ _ _ _ b a]; /-> ⊢ (if v = u then T d c else 0) = if u = v then T d c else 0 -/ simp only [eq_comm (a := u)]⟩
theorem Is.cn {T G} (h : Is T D0 G) : Is (fun c d => T (can c) d) D0 G := ⟨h.f, h.g, fun u v c d a b => by
  --> ⊢ BB (D0 u c) (G v d) = if u = v then T (can c) d else 0
  rw [← (can_d u c).2, h.e _ _ _ _ ((can_d u c).1.trans a) b]⟩
theorem Is.st {T F G} (H : Eri.Facts) (h : Is T F G) : Is (fun c d => ∑ i ∈ range (lnp (cB c)), oc (cB c) (cY c) i * T (ctr c i) d) (St F) G := by
  have := h.f
  --> this : ∀ (u c : ℕ), Trial (F u c)
  refine ⟨fun u c => by unfold St; fun_prop, h.g, fun u v c d a b => ?_⟩
  --> u v c d : ℕ;  a : cM c = mo u;  b : cM d = mo v
  --> ⊢ BB (St F u c) (G v d) = if u = v then ∑ i ∈ range (lnp (cB c)), oc (cB c) (cY c) i * T (ctr c i) d else 0
  unfold St; rw [BB_sum (fun _ => h.f _ _) (h.g _ _), sc fun i hi => by rw [h.e _ _ _ _ ((ctr_d c (hi.trans_le (H.1.1 _ (Nat.mod_lt _ (by omega))))).1.trans a) b]]
  --> ⊢ (∑ i ∈ range (lnp (cB c)), oc (cB c) (cY c) i * if u = v then T (ctr c i) d else 0) = …
  split_ifs <;> simp
theorem is0 : Is J0 D0 D0 := ⟨D0_t, D0_t, fun u v c d a b => by
  --> ⊢ BB (D0 u c) (D0 v d) = if u = v then J0 c d else 0
  rw [BB_prod (D0_t _ _) (D0_t _ _)]; simp only [Om, mul_sum, mul_left_comm _ (ow _)]
  --> ⊢ ∫ (p : Space × Space), ∑ x ∈ range 14, ow x * (D0 u c p.1 * D0 v d p.2 * rexp (-og x * ‖p.1 - p.2‖ ^ 2)) ∂volume.prod volume = if u = v then J0 c d else 0
  rw [integral_finsetSum _ fun t _ => (kint (D0_t _ _) (D0_t _ _) t).const_mul _]
  --> ⊢ ∑ i ∈ range 14, ∫ (a : Space × Space), ow i * (D0 u c a.1 * D0 v d a.2 * rexp (-og i * ‖a.1 - a.2‖ ^ 2)) ∂volume.prod volume = if u = v then J0 c d else 0
  simp only [integral_const_mul, integral_prod _ (kint (D0_t _ _) (D0_t _ _) _)]
  --> ⊢ ∑ x ∈ range 14, ow x * ∫ (x_1 : Space) (y : Space), D0 u c x_1 * D0 v d y * rexp (-og x * ‖x_1 - y‖ ^ 2) = if u = v then J0 c d else 0
  have e (a b c d e : ℝ) : a * b * (c * d) * e = (a*c) * (b*d*e) := by ring
  simp only [D0, e, integral_const_mul, dens_two (dpa_pos _ _ _ _) (dpb_pos _ _ _ _) (dpa_pos _ _ _ _) (dpb_pos _ _ _ _) (og_nn _)]
  split_ifs
  --> h✝ : u = v
  --> ⊢ ∑ x ∈ range 14, ow x * (dpk (cA c) (cB c) (cX c) (cY c) * dpk (cA d) (cB d) (cX d) (cY d) * (xy2 (mo u) ((cA c + cB c - cM c) / 2) ((cA d + cB d - cM d) / 2) (dpa (cA c) (cB c) (cX c) (cY c)) (dpa (cA d) (cB d) (cX d) (cY d)) (og x) * zz2 (dpb (cA c) (cB c) (cX c) (cY c)) (dpb (cA d) (cB d) (cX d) (cY d)) (dpc (cA c) (cB c) (cX c) (cY c) - dpc (cA d) (cB d) (cX d) (cY d)) (og x))) = J0 c d
  · rw [J0, mul_sum, a]; sring
  --> h✝ : ¬u = v
  --> ⊢ ∑ x ∈ range 14, ow x * (dpk (cA c) (cB c) (cX c) (cY c) * dpk (cA d) (cB d) (cX d) (cY d) * 0) = 0
  · simp⟩
theorem is4 (H : Eri.Facts) : Is Jm4 (St (St D0)) (St (St D0)) := by
  have m0 : Jm0 = J0 := by ext c d; unfold Jm0; /-> c d : ℕ  ⊢ (if gky 0 (gid 0 c) = c ∧ lky 0 (cM c) (lid 0 d) = d ∧ lid 0 d < lct 0 (cM c) ∧ d ≤ c then Jt0 (gid 0 c) (lid 0 d) else J0 c d) = J0 c d -/ split_ifs with h <;> simp [Jt0, *]
  have m1 : Jm1 = J1 := by ext c d; unfold Jm1; /-> c d : ℕ  ⊢ (if gky 1 (gid 1 c) = c ∧ lky 0 (cM c) (lid 0 d) = d ∧ lid 0 d < lct 0 (cM c) then Jt1 (gid 1 c) (lid 0 d) else J1 c d) = J1 c d -/ split_ifs with h <;> simp [Jt1, *]
  have m2 : Jm2 = J2 := by ext c d; unfold Jm2; /-> c d : ℕ  ⊢ (if gky 2 (gid 2 c) = c ∧ lky 0 (cM c) (lid 0 d) = d ∧ lid 0 d < lct 0 (cM c) then Jt2 (gid 2 c) (lid 0 d) else J2 c d) = J2 c d -/ split_ifs with h <;> simp [Jt2, *]
  have m3 : Jm3 = J3 := by ext c d; unfold Jm3; /-> c d : ℕ  ⊢ (if gky 1 (gid 1 c) = c ∧ lky 2 (cM c) (lid 2 d) = d ∧ lid 2 d < lct 2 (cM c) then Jt3 (gid 1 c) (lid 2 d) else J3 c d) = J3 c d -/ split_ifs with h <;> simp [Jt3, *]
  have m4 : Jm4 = J4 := by ext c d; unfold Jm4; /-> c d : ℕ  ⊢ (if gky 2 (gid 2 c) = c ∧ lky 2 (cM c) (lid 2 d) = d ∧ lid 2 d < lct 2 (cM c) then Jt4 (gid 2 c) (lid 2 d) else J4 c d) = J4 c d -/ split_ifs with h <;> simp [Jt4, *]
  have i0 : Is (fun c d => Jm0 (max c d) (min c d)) D0 D0 := ⟨D0_t, D0_t, fun u v c d a b => by
    --> u v c d : ℕ;  a : cM c = mo u;  b : cM d = mo v
    --> ⊢ BB (D0 u c) (D0 v d) = if u = v then Jm0 (max c d) (min c d) else 0
    rcases le_total c d with h | h
    --> h : c ≤ d
    · simpa [h, m0] using is0.swap.e u v c d a b
    --> h : d ≤ c
    · simpa [h, m0] using is0.e u v c d a b⟩
  have i1 : Is Jm1 (St D0) D0 := by rw [m1]; /-> ⊢ Is J1 (St D0) D0 -/ exact i0.cn.st H
  have i2 : Is Jm2 (St (St D0)) D0 := by rw [m2]; /-> ⊢ Is J2 (St (St D0)) D0 -/ exact i1.st H
  have i3 : Is Jm3 (St D0) (St (St D0)) := by rw [m3]; /-> ⊢ Is J3 (St D0) (St (St D0)) -/ exact i2.swap.cn.st H
  rw [m4]; /-> ⊢ Is J4 (St (St D0)) (St (St D0)) -/ exact i3.st H
theorem orb_mul (H : Eri.Facts) {p r} (hp : p < NO) (hr : r < NO) : (∀ t, cM (pky p r t) = mo (pmu p r t)) ∧
    ∀ x, orb p x * orb r x = ∑ t ∈ range 2, pcf p r t * St (St D0) (pmu p r t) (pky p r t) x := by
  have e (x) : orb p x * orb r x = orb (max p r) x * orb (min p r) x := by rcases le_total p r with h | h <;> simp [h, mul_comm]
  obtain ⟨a,b⟩ := H.1.2 (max p r) (by omega)
  --> a : omu (max p r) < 9;  b : opl (max p r) < 64
  obtain ⟨c,d⟩ := H.1.2 (min p r) (by omega)
  --> c : omu (min p r) < 9;  d : opl (min p r) < 64
  simp only [e, pky, pcf, pmu]; simp only [orb]
  generalize omu (max p r) = u at *; generalize omu (min p r) = v at *
  --> u : ℕ;  a : u < 9;  v : ℕ;  c : v < 9
  --> ⊢ (∀ (t : ℕ), cM (cod (mo (dmu u v t)) (mo u) (mo v) (opl (max p r)) (opl (min p r))) = mo (dmu u v t)) ∧ ∀ (x : Space), ob u (opl (max p r)) x * ob v (opl (min p r)) x = ∑ t ∈ range 2, dcf u v t * St (St D0) (dmu u v t) (cod (mo (dmu u v t)) (mo u) (mo v) (opl (max p r)) (opl (min p r))) x
  generalize opl (max p r) = k at *; generalize opl (min p r) = l at *
  --> k : ℕ;  b : k < 64;  l : ℕ;  d : l < 64
  --> ⊢ (∀ (t : ℕ), cM (cod (mo (dmu u v t)) (mo u) (mo v) k l) = mo (dmu u v t)) ∧ ∀ (x : Space), ob u k x * ob v l x = ∑ t ∈ range 2, dcf u v t * St (St D0) (dmu u v t) (cod (mo (dmu u v t)) (mo u) (mo v) k l) x
  have a' : mo u < 8 := by unfold mo; /-> ⊢ (u + 1) / 2 < 8 -/ omega
  have c' : mo v < 8 := by unfold mo; /-> ⊢ (v + 1) / 2 < 8 -/ omega
  have D (M) := cod_d (M := M) a' c' b d
  --> D : ∀ (M : ℕ), cM (cod M (mo u) (mo v) k l) = M ∧ cA (cod M (mo u) (mo v) k l) = mo u ∧ cB (cod M (mo u) (mo v) k l) = mo v ∧ cX (cod M (mo u) (mo v) k l) = k ∧ cY (cod M (mo u) (mo v) k l) = l
  refine ⟨fun t => (D _).1, fun x => ?_⟩
  --> x : Space
  have o (u k) : ob u k x = Y u (cw x) * ∑ i ∈ range (lnp (mo u)), oc (mo u) k i * Rf (mo u) i x := by
    simp only [ob, mul_sum, prim, dens, Rf]; /-> ⊢ ∑ i ∈ range (lnp (mo u)), oc (mo u) k i * (Y u (cw x) * rad 0 (ea (lia (mo u) i)) (cw x) * gz (zb (liz (mo u) i)) (zc (liz (mo u) i)) (x.ofLp 2)) = ∑ i ∈ range (lnp (mo u)), Y u (cw x) * (oc (mo u) k i * (rad 0 (ea (lia (mo u) i)) (cw x) * gz (zb (liz (mo u) i)) (zc (liz (mo u) i)) (x.ofLp 2))) -/ sring
  rw [o, o, mul_mul_mul_comm, Y_mul a c, sum_mul]; refine sc fun t _ => ?_
  --> t : ℕ;  x✝ : t < 2
  --> ⊢ dcf u v t * (Y (dmu u v t) (cw x) * (‖cw x‖ ^ 2) ^ ((mo u + mo v - mo (dmu u v t)) / 2)) * ((∑ i ∈ range (lnp (mo u)), oc (mo u) k i * Rf (mo u) i x) * ∑ i ∈ range (lnp (mo v)), oc (mo v) l i * Rf (mo v) i x) = …
  rw [mul_assoc]; congr 1
  --> ⊢ Y (dmu u v t) (cw x) * … * … = …
  rw [St]; simp only [D]; rw [mul_sum, mul_sum]; refine sc fun j hj => ?_
  --> j : ℕ;  hj : j < lnp (mo v)
  --> ⊢ … * (… * (oc (mo v) l j * Rf (mo v) j x)) = oc (mo v) l j * St D0 (dmu u v t) (ctr … j) x
  have J (c) := ctr_d c (hj.trans_le (H.1.1 _ c'))
  --> J : ∀ (c : ℕ), cM (ctr c j) = cM c ∧ cA (ctr c j) = cB c ∧ cB (ctr c j) = cA c ∧ cX (ctr c j) = j ∧ cY (ctr c j) = cX c
  simp only [St, J, D, sum_mul, mul_sum]; refine sc fun i hi => ?_
  --> i : ℕ;  hi : i < lnp (mo u)
  --> ⊢ … * (oc (mo u) k i * Rf (mo u) i x * (oc (mo v) l j * Rf (mo v) j x)) = oc (mo v) l j * (oc (mo u) k i * D0 (dmu u v t) (ctr … i) x)
  have I (c) := ctr_d c (hi.trans_le (H.1.1 _ a'))
  --> I : ∀ (c : ℕ), cM (ctr c i) = cM c ∧ cA (ctr c i) = cB c ∧ cB (ctr c i) = cA c ∧ cX (ctr c i) = i ∧ cY (ctr c i) = cX c
  simp only [D0_eq, I, J, D]; /-> ⊢ … = oc (mo v) l j * (oc (mo u) k i * (Y (dmu u v t) (cw x) * (‖cw x‖ ^ 2) ^ ((mo u + mo v - mo (dmu u v t)) / 2) * (Rf (mo u) i x * Rf (mo v) j x))) -/ ring
theorem eri_eq (H : Eri.Facts) {p r q s} (hp : p < NO) (hr : r < NO) (hq : q < NO) (hs : s < NO) :
    BB (fun x => orb p x * orb r x) (fun x => orb q x * orb s x) = eri p r q s := by
  have I := is4 H
  --> I : Is Jm4 (St (St D0)) (St (St D0))
  have a := orb_mul H hp hr; have b := orb_mul H hq hs
  --> a : (∀ (t : ℕ), cM (pky p r t) = mo (pmu p r t)) ∧ ∀ (x : Space), orb p x * orb r x = ∑ t ∈ range 2, pcf p r t * St (St D0) (pmu p r t) (pky p r t) x
  --> b : (∀ (t : ℕ), cM (pky q s t) = mo (pmu q s t)) ∧ ∀ (x : Space), orb q x * orb s x = ∑ t ∈ range 2, pcf q s t * St (St D0) (pmu q s t) (pky q s t) x
  simp only [a.2]; rw [BB_sum (fun _ => I.f _ _) (by fun_prop)]; refine sc fun t _ => ?_
  --> t : ℕ;  x✝ : t < 2
  --> ⊢ (pcf p r t * BB (St (St D0) (pmu p r t) (pky p r t)) fun x => orb q x * orb s x) = ∑ k ∈ range 2, if pmu p r t = pmu q s k then pcf p r t * pcf q s k * Jm4 (pky p r t) (pky q s k) else 0
  rw [BB_comm (I.f _ _) (by fun_prop)]; simp only [b.2]; rw [BB_sum (fun _ => I.f _ _) (I.f _ _), mul_sum]; refine sc fun k _ => ?_
  --> k : ℕ;  x✝ : k < 2  ⊢ pcf p r t * (pcf q s k * BB (St (St D0) (pmu q s k) (pky q s k)) …) = …
  rw [BB_comm (I.f _ _) (I.f _ _), I.e _ _ _ _ (a.1 _) (b.1 _)]; /-> ⊢ pcf p r t * (pcf q s k * if pmu p r t = pmu q s k then Jm4 (pky p r t) (pky q s k) else 0) = … -/ split_ifs <;> ring
end W
end
end

-- Module Rdm
section
noncomputable section
namespace W
open QM Numerics Finset
local notation "⟪" x ", " y "⟫" => inner ℝ x y
structure Car (n : ℕ) where
  (a c : ℕ → ℕ → Module.End ℝ Fock)
  N : Module.End ℝ Fock
  adj s p u w : ⟪c s p u, w⟫ = ⟪u, a s p w⟫
  aa s p t q u : a s p (a t q u) = -a t q (a s p u)
  ac s p t q u : p < n → q < n → a s p (c t q u) = (kd s t * kd p q) • u - c t q (a s p u)
  Na s p u : s < 2 → N (a s p u) = a s p (N u) - a s p u
  Nc s p u : s < 2 → N (c s p u) = c s p (N u) + c s p u
  le u : ∑ p ∈ range n, ∑ s ∈ range 2, ⟪a s p u, a s p u⟫ ≤ ⟪u, N u⟫
def S2 (n : ℕ) (f : ℕ → ℕ → ℝ) := ∑ p ∈ range n, ∑ q ∈ range n, f p q
def S4 (n : ℕ) (f : ℕ → ℕ → ℕ → ℕ → ℝ) := ∑ p ∈ range n, ∑ q ∈ range n, ∑ r ∈ range n, ∑ s ∈ range n, f p q r s
theorem sw1 (n f) : S4 n f = S4 n fun p q r s => f q p r s := sum_comm
theorem sw2 (n f) : S4 n f = S4 n fun p q r s => f p r q s := sc fun _ _ => sum_comm
theorem sw3 (n f) : S4 n f = S4 n fun p q r s => f p q s r := sc fun _ _ => sc fun _ _ => sum_comm
theorem s4c {n f g} (h : ∀ p < n, ∀ q < n, ∀ r < n, ∀ s < n, f p q r s = g p q r s) : S4 n f = S4 n g := sc fun p a => sc fun q b => sc fun r c => sc fun s d => h p a q b r c s d
theorem s2c {n f g} (h : ∀ p < n, ∀ q < n, f p q = g p q) : S2 n f = S2 n g := sc fun p a => sc fun q b => h p a q b
theorem s4a (n) (f g : ℕ → ℕ → ℕ → ℕ → ℝ) : S4 n (fun p q r s => f p q r s + g p q r s) = S4 n f + S4 n g := by simp only [S4, sum_add_distrib]
theorem s4s (n) (f g : ℕ → ℕ → ℕ → ℕ → ℝ) : S4 n (fun p q r s => f p q r s - g p q r s) = S4 n f - S4 n g := by simp only [S4, sum_sub_distrib]
theorem s4m (n c) (f : ℕ → ℕ → ℕ → ℕ → ℝ) : S4 n (fun p q r s => c * f p q r s) = c * S4 n f := by simp only [S4, mul_sum]
theorem s2a (n) (f g : ℕ → ℕ → ℝ) : S2 n (fun p q => f p q + g p q) = S2 n f + S2 n g := by simp only [S2, sum_add_distrib]
theorem s2s (n) (f g : ℕ → ℕ → ℝ) : S2 n (fun p q => f p q - g p q) = S2 n f - S2 n g := by simp only [S2, sum_sub_distrib]
theorem s2m (n c) (f : ℕ → ℕ → ℝ) : S2 n (fun p q => c * f p q) = c * S2 n f := by simp only [S2, mul_sum]
theorem s2k (n) (f : ℕ → ℕ → ℝ) : S2 n (fun p q => kd p q * f p q) = ∑ p ∈ range n, f p p := sc fun _ h => sum_kd h _
theorem s4k (n) (f : ℕ → ℕ → ℕ → ℕ → ℝ) : S4 n (fun p q r s => kd q s * f p q r s) = S2 n fun p r => ∑ q ∈ range n, f p q r q := by
  rw [sw2]; /-> ⊢ (S4 n fun p q r s => kd r s * f p r q s) = S2 n fun p r => ∑ q ∈ range n, f p q r q -/ exact sc fun _ _ => sc fun _ _ => s2k n _
theorem flat (a n) (f : ℕ → ℕ → ℕ → ℝ) : ∑ u ∈ range (a*n), f u (u/n) (u%n) = ∑ p ∈ range a, ∑ q ∈ range n, f (n*p+q) p q := by
  rw [← sum_range_div_mod]; /-> ⊢ ∑ u ∈ range (a * n), f u (u / n) (u % n) = ∑ p ∈ range (a * n), f (n * (p / n) + p % n) (p / n) (p % n) -/ simp only [Nat.div_add_mod]
theorem flat2 (a n) (Z : ℕ → ℕ → ℝ) (f : ℕ → ℕ → ℕ → ℕ → ℝ) : ∑ u ∈ range (a*n), ∑ v ∈ range (a*n), Z u v * f (u/n) (u%n) (v/n) (v%n) =
    ∑ p ∈ range a, ∑ q ∈ range n, ∑ r ∈ range a, ∑ s ∈ range n, Z (n*p+q) (n*r+s) * f p q r s := by
  rw [flat a n fun u p q => ∑ v ∈ range (a*n), Z u v * f p q (v/n) (v%n)]
  --> ⊢ ∑ p ∈ range a, ∑ q ∈ range n, ∑ v ∈ range (a * n), Z (n * p + q) v * f p q (v / n) (v % n) = …
  exact sc fun p _ => sc fun q _ => flat a n fun v r s => Z (n*p+q) v * f p q r s
theorem ps4 {n Z} (h : psd (n*n) Z) (v : ℕ → ℕ → Fock) : 0 ≤ S4 n fun p q r s => Z (n*p+q) (n*r+s) * ⟪v p q, v r s⟫ :=
  (Fock.sum_inner_nonneg h fun u => v (u/n) (u%n)).trans_eq (flat2 n n Z fun p q r s => ⟪v p q, v r s⟫)
@[simp] theorem kd_self (i) : kd i i = 1 := by simp [kd]
@[simp] theorem kd01 : kd 0 1 = 0 := by simp [kd]
@[simp] theorem kd10 : kd 1 0 = 0 := by simp [kd]
namespace Car
variable {n : ℕ} (m : Car n) (u w : Fock) {p q r s : ℕ}
def g (p q : ℕ) := ∑ s ∈ range 2, ⟪m.a s p u, m.a s q w⟫
def G (p q r s : ℕ) := ∑ σ ∈ range 2, ∑ τ ∈ range 2, ⟪m.a τ q (m.a σ p u), m.a τ s (m.a σ r u)⟫
def E (p q : ℕ) := ∑ s ∈ range 2, m.c s q (m.a s p u)
theorem adj' (s p u w) : ⟪u, m.c s p w⟫ = ⟪m.a s p u, w⟫ := by rw [real_inner_comm, m.adj, real_inner_comm]
theorem cc (σ τ) (hp : p < n) (hq : q < n) : ⟪m.c σ p u, m.c τ q w⟫ = kd σ τ * kd p q * ⟪u, w⟫ - ⟪m.a τ q u, m.a σ p w⟫ := by
  rw [m.adj, m.ac _ _ _ _ _ hp hq, inner_sub_right, real_inner_smul_right, m.adj']
theorem g_comm : m.g u w p q = m.g w u q p := sc fun _ _ => real_inner_comm _ _
theorem G_comm : m.G u p q r s = m.G u r s p q := sc fun _ _ => sc fun _ _ => real_inner_comm _ _
theorem G_swap : m.G u p q r s = m.G u q p s r := by
  rw [G, sum_comm]; /-> ⊢ ∑ y ∈ range 2, ∑ x ∈ range 2, ⟪(m.a y q) ((m.a x p) u), (m.a y s) ((m.a x r) u)⟫ = m.G u q p s r -/ exact sc fun _ _ => sc fun _ _ => by rw [m.aa _ q, m.aa _ s, inner_neg_neg]
theorem E_in : ⟪m.E u p q, w⟫ = m.g u w p q := by simp only [E, g, sum_inner, m.adj]
theorem EE (hq : q < n) (hs : s < n) : ⟪m.E u p q, m.E u r s⟫ = kd q s * m.g u u p r + m.G u p s q r := by
  simp only [E, g, G, sum_inner, inner_sum, m.cc _ _ _ _ hq hs, m.aa _ q _ r, inner_neg_right]
  --> ⊢ ∑ x ∈ range 2, ∑ x_1 ∈ range 2, (kd x_1 x * kd q s * ⟪(m.a x_1 p) u, (m.a x r) u⟫ - -⟪(m.a x s) ((m.a x_1 p) u), (m.a x r) ((m.a x_1 q) u)⟫) = kd q s * ∑ s ∈ range 2, ⟪(m.a s p) u, (m.a s r) u⟫ + ∑ σ ∈ range 2, ∑ τ ∈ range 2, ⟪(m.a τ s) ((m.a σ p) u), (m.a τ r) ((m.a σ q) u)⟫
  simp [sum_range_succ]; ring
theorem GT {Z} (h : psd (n*n) Z) : 0 ≤ S4 n fun p q r s => Z (n*p+q) (n*r+s) * (1.5 * (kd q s * m.g u u p r) - m.G u p s r q - 0.5 * m.G u p s q r) := by
  have := add_nonneg (add_nonneg (ps4 h fun p q => m.c 0 q (m.a 1 p u)) (ps4 h fun p q => m.c 1 q (m.a 0 p u))) (mul_nonneg (show (0:ℝ) ≤ 0.5 by norm_num) (ps4 h fun p q => m.c 0 q (m.a 0 p u) - m.c 1 q (m.a 1 p u)))
  --> this : 0 ≤ ((S4 n fun p q r s => Z (n * p + q) (n * r + s) * ⟪(m.c 0 q) ((m.a 1 p) u), (m.c 0 s) ((m.a 1 r) u)⟫) + S4 n fun p q r s => Z (n * p + q) (n * r + s) * ⟪(m.c 1 q) ((m.a 0 p) u), (m.c 1 s) ((m.a 0 r) u)⟫) + 0.5 * S4 n fun p q r s => Z (n * p + q) (n * r + s) * ⟪(m.c 0 q) ((m.a 0 p) u) - (m.c 1 q) ((m.a 1 p) u), (m.c 0 s) ((m.a 0 r) u) - (m.c 1 s) ((m.a 1 r) u)⟫
  rw [← s4m, ← s4a, ← s4a] at this
  --> this : 0 ≤ S4 n fun p q r s => … + … + 0.5 * (Z (n * p + q) (n * r + s) * …)
  refine this.trans_eq (s4c fun p _ q hq r _ s hs => ?_)
  --> p : ℕ;  x✝¹ : p < n;  q : ℕ;  hq : q < n;  r : ℕ;  x✝ : r < n;  s : ℕ;  hs : s < n
  --> ⊢ Z (n * p + q) (n * r + s) * ⟪(m.c 0 q) ((m.a 1 p) u), (m.c 0 s) ((m.a 1 r) u)⟫ + Z (n * p + q) (n * r + s) * ⟪(m.c 1 q) ((m.a 0 p) u), (m.c 1 s) ((m.a 0 r) u)⟫ + 0.5 * (Z (n * p + q) (n * r + s) * ⟪(m.c 0 q) ((m.a 0 p) u) - (m.c 1 q) ((m.a 1 p) u), (m.c 0 s) ((m.a 0 r) u) - (m.c 1 s) ((m.a 1 r) u)⟫) = …
  simp only [g, G, inner_sub_left, inner_sub_right, m.cc _ _ _ _ hq hs, m.aa _ q _ r, inner_neg_right, sum_range_succ, sum_range_zero, kd_self, kd01, kd10]; ring
theorem out {Z k} (h : psd n Z) (v : ℕ → Fock) (hv : ∀ p, m.N (v p) = (k:ℝ) • v p) : 0 ≤ S2 n fun p r => Z p r * (k * ⟪v p, v r⟫ - ∑ q ∈ range n, m.g (v p) (v r) q q) := by
  refine psd_trace h (fun x => ?_) fun i _ j _ => by simp only [real_inner_comm (v i), m.g_comm (v i)]
  --> x : ℕ → ℝ
  have e (v : ℕ → Fock) : quad n (fun p r => ⟪v p, v r⟫) x = ⟪∑ p ∈ range n, x p • v p, ∑ p ∈ range n, x p • v p⟫ := by
    rw [sum_inner]; simp only [quad, inner_sum, real_inner_smul_left, real_inner_smul_right]; /-> ⊢ ∑ x_1 ∈ range n, ∑ x_2 ∈ range n, x x_1 * ⟪v x_1, v x_2⟫ * x x_2 = ∑ x_1 ∈ range n, ∑ x_2 ∈ range n, x x_2 * (x x_1 * ⟪v x_1, v x_2⟫) -/ sring
  change 0 ≤ quad n _ x
  --> ⊢ 0 ≤ quad n (fun i j => k * ⟪v i, v j⟫ - ∑ q ∈ range n, m.g (v i) (v j) q q) x
  have := m.le (∑ p ∈ range n, x p • v p)
  --> this : ∑ p ∈ range n, ∑ s ∈ range 2, ⟪(m.a s p) (∑ p ∈ range n, x p • v p), (m.a s p) (∑ p ∈ range n, x p • v p)⟫ ≤ ⟪∑ p ∈ range n, x p • v p, m.N (∑ p ∈ range n, x p • v p)⟫
  simp only [map_sum, map_smul, hv, smul_comm (x _) k, ← smul_sum, real_inner_smul_right] at this
  --> this : ∑ x_1 ∈ range n, ∑ x_2 ∈ range 2, ⟪∑ x_3 ∈ range n, x x_3 • (m.a x_2 x_1) (v x_3), ∑ x_3 ∈ range n, x x_3 • (m.a x_2 x_1) (v x_3)⟫ ≤ k * ⟪∑ p ∈ range n, x p • v p, ∑ p ∈ range n, x p • v p⟫
  simp only [g, quad_sub, quad_mul, quad_sum, e]; /-> ⊢ 0 ≤ k * ⟪∑ p ∈ range n, x p • v p, ∑ p ∈ range n, x p • v p⟫ - ∑ x_1 ∈ range n, ∑ x_2 ∈ range 2, ⟪∑ p ∈ range n, x p • (m.a x_2 x_1) (v p), ∑ p ∈ range n, x p • (m.a x_2 x_1) (v p)⟫ -/ linarith
def C (p r : ℕ) := 5 * m.g u u p r - ∑ q ∈ range n, m.G u p q r q
theorem CY {Z} (h : psd n Z) (hu : m.N u = (6:ℝ) • u) : 0 ≤ S2 n fun p r => Z p r * m.C u p r := by
  have A (s) (hs : s < 2) := m.out (k := 5) h (fun p => m.a s p u) fun p => by rw [m.Na _ _ _ hs, hu, map_smul]; /-> s : ℕ;  hs : s < 2;  p : ℕ  ⊢ 6 • (m.a s p) u - (m.a s p) u = 5 • (m.a s p) u -/ module
  --> A : ∀ s < 2, 0 ≤ S2 n fun p r => Z p r * (5 * ⟪(m.a s p) u, (m.a s r) u⟫ - ∑ q ∈ range n, m.g ((m.a s p) u) ((m.a s r) u) q q)
  have := add_nonneg (A 0 (by omega)) (A 1 (by omega))
  --> this : 0 ≤ (S2 n fun p r => Z p r * (5 * ⟪(m.a 0 p) u, (m.a 0 r) u⟫ - ∑ q ∈ range n, m.g ((m.a 0 p) u) ((m.a 0 r) u) q q)) + S2 n fun p r => Z p r * (5 * ⟪(m.a 1 p) u, (m.a 1 r) u⟫ - ∑ q ∈ range n, m.g ((m.a 1 p) u) ((m.a 1 r) u) q q)
  rw [← s2a] at this; refine this.trans_eq (s2c fun p _ r _ => ?_)
  --> this : 0 ≤ S2 n fun p q => Z p q * (5 * ⟪(m.a 0 p) u, (m.a 0 q) u⟫ - ∑ q_1 ∈ range n, m.g ((m.a 0 p) u) ((m.a 0 q) u) q_1 q_1) + Z p q * (5 * ⟪(m.a 1 p) u, (m.a 1 q) u⟫ - ∑ q_1 ∈ range n, m.g ((m.a 1 p) u) ((m.a 1 q) u) q_1 q_1)
  --> p : ℕ;  x✝¹ : p < n;  r : ℕ;  x✝ : r < n
  --> ⊢ Z p r * (5 * ⟪(m.a 0 p) u, (m.a 0 r) u⟫ - ∑ q ∈ range n, m.g ((m.a 0 p) u) ((m.a 0 r) u) q q) + Z p r * (5 * ⟪(m.a 1 p) u, (m.a 1 r) u⟫ - ∑ q ∈ range n, m.g ((m.a 1 p) u) ((m.a 1 r) u) q q) = Z p r * m.C u p r
  simp only [C, g, G, sum_range_succ, sum_range_zero, zero_add, sum_add_distrib]; ring
theorem CH {Z} (h : psd n Z) (hu : m.N u = (6:ℝ) • u) : 0 ≤ S2 n fun p r => Z p r * (kd p r * (12 * ⟪u,u⟫ - 2 * ∑ q ∈ range n, m.g u u q q) - m.C u p r) := by
  have A (s) (hs : s < 2) := m.out (k := 7) h (fun p => m.c s p u) fun p => by rw [m.Nc _ _ _ hs, hu, map_smul]; /-> s : ℕ;  hs : s < 2;  p : ℕ  ⊢ 6 • (m.c s p) u + (m.c s p) u = 7 • (m.c s p) u -/ module
  --> A : ∀ s < 2, 0 ≤ S2 n fun p r => Z p r * (7 * ⟪(m.c s p) u, (m.c s r) u⟫ - ∑ q ∈ range n, m.g ((m.c s p) u) ((m.c s r) u) q q)
  have := add_nonneg (A 0 (by omega)) (A 1 (by omega))
  --> this : 0 ≤ (S2 n fun p r => Z p r * (7 * ⟪(m.c 0 p) u, (m.c 0 r) u⟫ - ∑ q ∈ range n, m.g ((m.c 0 p) u) ((m.c 0 r) u) q q)) + S2 n fun p r => Z p r * (7 * ⟪(m.c 1 p) u, (m.c 1 r) u⟫ - ∑ q ∈ range n, m.g ((m.c 1 p) u) ((m.c 1 r) u) q q)
  rw [← s2a] at this; refine this.trans_eq (s2c fun p hp r hr => ?_)
  --> this : 0 ≤ S2 n fun p q => Z p q * (7 * ⟪(m.c 0 p) u, (m.c 0 q) u⟫ - ∑ q_1 ∈ range n, m.g ((m.c 0 p) u) ((m.c 0 q) u) q_1 q_1) + Z p q * (7 * ⟪(m.c 1 p) u, (m.c 1 q) u⟫ - ∑ q_1 ∈ range n, m.g ((m.c 1 p) u) ((m.c 1 q) u) q_1 q_1)
  --> p : ℕ;  hp : p < n;  r : ℕ;  hr : r < n
  --> ⊢ Z p r * (7 * ⟪(m.c 0 p) u, (m.c 0 r) u⟫ - ∑ q ∈ range n, m.g ((m.c 0 p) u) ((m.c 0 r) u) q q) + Z p r * (7 * ⟪(m.c 1 p) u, (m.c 1 r) u⟫ - ∑ q ∈ range n, m.g ((m.c 1 p) u) ((m.c 1 r) u) q q) = …
  rw [← mul_add]; congr 1
  --> ⊢ 7 * ⟪(m.c 0 p) u, (m.c 0 r) u⟫ - … + … = … - m.C u p r
  have e (q) (hq : q < n) : m.g (m.c 0 p u) (m.c 0 r u) q q + m.g (m.c 1 p u) (m.c 1 r u) q q = kd q p * (2 * kd q r * ⟪u,u⟫ - m.g u u r q) - kd q r * m.g u u q p + 2 * kd p r * m.g u u q q - m.G u q r q p := by
    simp only [g, G, m.ac _ _ _ _ _ hq hp, m.ac _ _ _ _ _ hq hr, inner_sub_left, inner_sub_right, real_inner_smul_left, real_inner_smul_right, m.cc _ _ _ _ hp hr]
    simp only [m.adj, m.adj', sum_range_succ, sum_range_zero, kd_self, kd01, kd10]; ring
  have e := sc e
  --> e : ∑ i ∈ range n, (m.g ((m.c 0 p) u) ((m.c 0 r) u) i i + m.g ((m.c 1 p) u) ((m.c 1 r) u) i i) = ∑ i ∈ range n, (kd i p * (2 * kd i r * ⟪u, u⟫ - m.g u u r i) - kd i r * m.g u u i p + 2 * kd p r * m.g u u i i - m.G u i r i p)
  have z (q) : m.G u q r q p = m.G u p q r q := by rw [G_swap, G_comm]
  simp only [sum_add_distrib, sum_sub_distrib, sum_kd' hp, sum_kd' hr, ← mul_sum, z] at e
  --> e : ∑ x ∈ range n, m.g ((m.c 0 p) u) ((m.c 0 r) u) x x + ∑ x ∈ range n, m.g ((m.c 1 p) u) ((m.c 1 r) u) x x = 2 * kd p r * ⟪u, u⟫ - m.g u u r p - m.g u u r p + 2 * kd p r * ∑ i ∈ range n, m.g u u i i - ∑ x ∈ range n, m.G u p x r x
  have y : m.g u u r p = ⟪m.a 0 r u, m.a 0 p u⟫ + ⟪m.a 1 r u, m.a 1 p u⟫ := by simp [g, sum_range_succ]
  rw [C, m.g_comm u u (p := p)]; simp only [m.cc _ _ _ _ hp hr, kd_self]; /-> ⊢ 7 * (1 * kd p r * ⟪u, u⟫ - ⟪(m.a 0 r) u, (m.a 0 p) u⟫) - … + (7 * (1 * kd p r * ⟪u, u⟫ - ⟪(m.a 1 r) u, (m.a 1 p) u⟫) - …) = … - (5 * m.g u u r p - ∑ q ∈ range n, m.G u p q r q) -/ linarith
def A (i : ℕ × ℕ) := m.a i.2 i.1
def B (i : ℕ × ℕ) := m.c i.2 i.1
def nq (u : Fock) := ⟪u,u⟫
theorem nq_nn : 0 ≤ nq u := real_inner_self_nonneg
@[simp] theorem nq_neg : nq (-u) = nq u := inner_neg_neg _ _
variable {i j : ℕ × ℕ}
theorem spl (h : i.1 < n) : nq u = nq (m.A i u) + nq (m.B i u) := by simp only [nq, A, B, m.cc _ _ _ _ h h, kd_self]; /-> ⊢ ⟪u, u⟫ = ⟪(m.a i.2 i.1) u, (m.a i.2 i.1) u⟫ + (1 * 1 * ⟪u, u⟫ - ⟪(m.a i.2 i.1) u, (m.a i.2 i.1) u⟫) -/ ring
theorem AA (i j) : m.A i (m.A j u) = -m.A j (m.A i u) := m.aa _ _ _ _ _
theorem AB (h : i.1 < n) (k : j.1 < n) (e : j ≠ i) : m.A j (m.B i u) = -m.B i (m.A j u) := by
  have : kd j.2 i.2 * kd j.1 i.1 = 0 := by simp only [kd_eq]; split_ifs <;> simp; /-> h✝¹ : j.2 = i.2;  h✝ : j.1 = i.1  ⊢ False -/ exact e (Prod.ext ‹_› ‹_›)
  simp [A, B, m.ac _ _ _ _ _ k h, this]
theorem A0 : nq (m.A i (m.A i u)) = 0 := by
  have := congrArg (fun w => ⟪m.A i (m.A i u), w⟫) (m.AA u i i); simp only [inner_neg_right] at this; unfold nq; /-> this : ⟪(m.A i) ((m.A i) u), (m.A i) ((m.A i) u)⟫ = -⟪(m.A i) ((m.A i) u), (m.A i) ((m.A i) u)⟫  ⊢ ⟪(m.A i) ((m.A i) u), (m.A i) ((m.A i) u)⟫ = 0 -/ linarith
def n1 (S : Finset (ℕ × ℕ)) (u : Fock) := ∑ j ∈ S, nq (m.A j u)
theorem n1s {S} (h : ∀ j ∈ S, j.1 < n) (hi : i.1 < n) (e : i ∉ S) : m.n1 S u = m.n1 S (m.A i u) + m.n1 S (m.B i u) := by
  simp only [n1, ← sum_add_distrib]; refine sum_congr rfl fun j hj => ?_
  --> j : ℕ × ℕ;  hj : j ∈ S  ⊢ nq ((m.A j) u) = nq ((m.A j) ((m.A i) u)) + nq ((m.A j) ((m.B i) u))
  rw [m.spl _ hi, m.AA u j i, m.AB u hi (h j hj) (by rintro rfl; exact e hj), nq_neg, nq_neg]
theorem n1i {S} (e : i ∉ S) : m.n1 (insert i S) u = nq (m.A i u) + m.n1 S u := sum_insert e
theorem integ (S) (h : ∀ j ∈ S, j.1 < n) (k : ℤ) : 0 ≤ k*(k+1) * nq u - 2*k * m.n1 S u + ∑ j ∈ S, m.n1 S (m.A j u) := by
  induction S using Finset.induction generalizing u k with
  | empty =>
    --> h : ∀ j ∈ ∅, j.1 < n  ⊢ 0 ≤ ↑k * (↑k + 1) * nq u - 2 * ↑k * m.n1 ∅ u + ∑ j ∈ ∅, m.n1 ∅ ((m.A j) u)
    have : 0 ≤ k*(k+1) := by rcases le_or_gt 0 k with h | h <;> nlinarith
    simpa [n1] using mul_nonneg (by exact_mod_cast this : (0:ℝ) ≤ k*(k+1)) (nq_nn u)
  | insert i S e ih =>
    --> i : ℕ × ℕ;  e : i ∉ S
    --> ih : ∀ (u : Fock), (∀ j ∈ S, j.1 < n) → ∀ (k : ℤ), 0 ≤ ↑k * (↑k + 1) * nq u - 2 * ↑k * m.n1 S u + ∑ j ∈ S, m.n1 S ((m.A j) u)
    --> h : ∀ j ∈ insert i S, j.1 < n
    --> ⊢ 0 ≤ ↑k * (↑k + 1) * nq u - 2 * ↑k * m.n1 (insert i S) u + ∑ j ∈ insert i S, m.n1 (insert i S) ((m.A j) u)
    rw [forall_mem_insert] at h
    --> h : i.1 < n ∧ ∀ x ∈ S, x.1 < n
    have a := ih (m.A i u) h.2 (k-1); have b := ih (m.B i u) h.2 k
    --> a : 0 ≤ ↑(k - 1) * (↑(k - 1) + 1) * nq ((m.A i) u) - 2 * ↑(k - 1) * m.n1 S ((m.A i) u) + ∑ j ∈ S, m.n1 S ((m.A j) ((m.A i) u))
    --> b : 0 ≤ ↑k * (↑k + 1) * nq ((m.B i) u) - 2 * ↑k * m.n1 S ((m.B i) u) + ∑ j ∈ S, m.n1 S ((m.A j) ((m.B i) u))
    have c : ∑ j ∈ S, m.n1 S (m.A j u) = ∑ j ∈ S, m.n1 S (m.A j (m.A i u)) + ∑ j ∈ S, m.n1 S (m.A j (m.B i u)) := by
      rw [← sum_add_distrib]; refine sum_congr rfl fun j hj => ?_
      --> j : ℕ × ℕ;  hj : j ∈ S
      --> ⊢ m.n1 S ((m.A j) u) = m.n1 S ((m.A j) ((m.A i) u)) + m.n1 S ((m.A j) ((m.B i) u))
      rw [m.n1s _ h.2 h.1 e, m.AA u j i, m.AB u h.1 (h.2 j hj) (by rintro rfl; exact e hj)]; /-> ⊢ m.n1 S ((m.A i) ((m.A j) u)) + m.n1 S ((m.B i) ((m.A j) u)) = m.n1 S (-(m.A i) ((m.A j) u)) + m.n1 S (-(m.B i) ((m.A j) u)) -/ simp [n1]
    have d : ∑ j ∈ S, nq (m.A i (m.A j u)) = m.n1 S (m.A i u) := sum_congr rfl fun j _ => by rw [m.AA, nq_neg]
    simp only [sum_insert e, m.n1i _ e, sum_add_distrib, A0]
    --> ⊢ 0 ≤ ↑k * (↑k + 1) * nq u - 2 * ↑k * (nq ((m.A i) u) + m.n1 S u) + (0 + m.n1 S ((m.A i) u) + (∑ x ∈ S, nq ((m.A i) ((m.A x) u)) + ∑ x ∈ S, m.n1 S ((m.A x) u)))
    rw [c, d, m.n1s u h.2 h.1 e, m.spl u h.1]; push_cast at a; /-> a : 0 ≤ (↑k - 1) * (↑k - 1 + 1) * nq ((m.A i) u) - 2 * (↑k - 1) * m.n1 S ((m.A i) u) + …  ⊢ 0 ≤ ↑k * (↑k + 1) * (nq ((m.A i) u) + nq ((m.B i) u)) - 2 * ↑k * (nq ((m.A i) u) + (m.n1 S ((m.A i) u) + m.n1 S ((m.B i) u))) + (0 + m.n1 S ((m.A i) u) + (m.n1 S ((m.A i) u) + (∑ j ∈ S, m.n1 S ((m.A j) ((m.A i) u)) + ∑ j ∈ S, m.n1 S ((m.A j) ((m.B i) u))))) -/ linarith
def kill : List (ℕ × ℕ) → Module.End ℝ Fock
  | [] => 1
  | i :: l => kill l * m.A i
theorem kill_perm {l k} (h : List.Perm l k) : ∀ u, m.kill l u = 0 → m.kill k u = 0 := by
  induction h with
  --> ⊢ ∀ (u : Fock), (m.kill []) u = 0 → (m.kill []) u = 0
  | nil => simp
  --> i : ℕ × ℕ;  a✝ : l₁✝.Perm l₂✝;  ih : ∀ (u : Fock), (m.kill l₁✝) u = 0 → (m.kill l₂✝) u = 0
  --> ⊢ ∀ (u : Fock), (m.kill (i :: l₁✝)) u = 0 → (m.kill (i :: l₂✝)) u = 0
  | cons i _ ih => exact fun u => ih _
  --> i j : ℕ × ℕ  ⊢ ∀ (u : Fock), (m.kill (j :: i :: l)) u = 0 → (m.kill (i :: j :: l)) u = 0
  | swap i j l => intro u h; simp only [kill, Module.End.mul_apply] at *; /-> u : Fock;  h : (m.kill l) ((m.A i) ((m.A j) u)) = 0  ⊢ (m.kill l) ((m.A j) ((m.A i) u)) = 0 -/ rw [m.AA, map_neg, h, neg_zero]
  --> a✝¹ : l₁✝.Perm l₂✝;  a✝ : l₂✝.Perm l₃✝;  a : ∀ (u : Fock), (m.kill l₁✝) u = 0 → (m.kill l₂✝) u = 0
  --> b : ∀ (u : Fock), (m.kill l₂✝) u = 0 → (m.kill l₃✝) u = 0
  --> ⊢ ∀ (u : Fock), (m.kill l₁✝) u = 0 → (m.kill l₃✝) u = 0
  | trans _ _ a b => exact fun u h => b u (a u h)
theorem kill_le (l : List (ℕ × ℕ)) (nd : l.Nodup) (h : ∀ j ∈ l, j.1 < n) (z : m.kill l u = 0) : m.n1 l.toFinset u ≤ (l.length - 1) * nq u := by
  induction l generalizing u with
  --> nd : [].Nodup;  h : ∀ j ∈ [], j.1 < n;  z : (m.kill []) u = 0
  --> ⊢ m.n1 [].toFinset u ≤ (↑[].length - 1) * nq u
  | nil => have : u = 0 := z; simp [n1, this, nq]
  | cons i l ih =>
    --> i : ℕ × ℕ
    --> ih : ∀ (u : Fock), l.Nodup → (∀ j ∈ l, j.1 < n) → (m.kill l) u = 0 → m.n1 l.toFinset u ≤ (↑l.length - 1) * nq u
    --> nd : (i :: l).Nodup;  h : ∀ j ∈ i :: l, j.1 < n;  z : (m.kill (i :: l)) u = 0
    --> ⊢ m.n1 (i :: l).toFinset u ≤ (↑(i :: l).length - 1) * nq u
    rw [List.forall_mem_cons] at h; rw [List.nodup_cons] at nd
    --> nd : i ∉ l ∧ l.Nodup;  h : i.1 < n ∧ ∀ x ∈ l, x.1 < n
    have a := ih (m.A i u) nd.2 h.2 z
    --> a : m.n1 l.toFinset ((m.A i) u) ≤ (↑l.length - 1) * nq ((m.A i) u)
    have e : i ∉ l.toFinset := by simpa using nd.1
    have h' : ∀ j ∈ l.toFinset, j.1 < n := fun j hj => h.2 j (List.mem_toFinset.1 hj)
    have b : m.n1 l.toFinset (m.B i u) ≤ ∑ j ∈ l.toFinset, nq (m.B i u) := sum_le_sum fun j hj => by linarith [m.spl (m.B i u) (h' j hj), nq_nn (m.B j (m.B i u))]
    rw [sum_const, List.toFinset_card_of_nodup nd.2, nsmul_eq_mul] at b
    --> b : m.n1 l.toFinset ((m.B i) u) ≤ ↑l.length * nq ((m.B i) u)
    rw [List.toFinset_cons, m.n1i _ e, m.n1s u h' h.1 e, m.spl u h.1, List.length_cons]; push_cast; /-> ⊢ nq ((m.A i) u) + (m.n1 l.toFinset ((m.A i) u) + m.n1 l.toFinset ((m.B i) u)) ≤ (↑l.length + 1 - 1) * (nq ((m.A i) u) + nq ((m.B i) u)) -/ linarith
theorem n1g (k) : m.n1 (range k ×ˢ range 2) u = ∑ p ∈ range k, m.g u u p p := sum_product _ _ _
theorem n1G (k) : ∑ s ∈ range 2, m.n1 (range k ×ˢ range 2) (m.A (p,s) u) = ∑ q ∈ range k, m.G u p q p q := by simp only [n1g]; /-> ⊢ ∑ x ∈ range 2, ∑ p_1 ∈ range k, m.g ((m.A (p, x)) u) ((m.A (p, x)) u) p_1 p_1 = ∑ q ∈ range k, m.G u p q p q -/ exact sum_comm
theorem OO : 0 ≤ 30 * ⟪u,u⟫ - 10 * ∑ p ∈ range n, m.g u u p p + S2 n fun p q => m.G u p q p q := by
  have := m.integ u (range n ×ˢ range 2) (by simp +contextual) 5
  --> this : 0 ≤ ↑5 * (↑5 + 1) * nq u - 2 * ↑5 * m.n1 (range n ×ˢ range 2) u + ∑ j ∈ range n ×ˢ range 2, m.n1 (range n ×ˢ range 2) ((m.A j) u)
  simp only [sum_product, n1G] at this; rw [n1g] at this; push_cast at this; unfold S2 nq at *; /-> this : 0 ≤ 5 * (5 + 1) * ⟪u, u⟫ - 2 * 5 * ∑ p ∈ range n, m.g u u p p + ∑ x ∈ range n, ∑ q ∈ range n, m.G u x q x q  ⊢ 0 ≤ … + ∑ p ∈ range n, ∑ q ∈ range n, (fun p q => m.G u p q p q) p q -/ linarith
def occ : List (ℕ × ℕ) := [(0,0),(0,1),(1,0),(1,1),(2,0),(2,1)]
theorem XX (hn : 3 ≤ n) (z : m.kill occ u = 0) : ∑ p ∈ range 3, m.g u u p p ≤ 5 * ⟪u,u⟫ ∧ ∀ p < 3, ∑ q ∈ range 3, m.G u p q p q ≤ 4 * m.g u u p p := by
  have e : occ.toFinset = range 3 ×ˢ range 2 := by decide
  have h : ∀ j ∈ occ, j.1 < n := fun j hj => lt_of_lt_of_le ((by decide : ∀ j ∈ occ, j.1 < 3) j hj) hn
  have nd : occ.Nodup := by decide
  constructor
  --> ⊢ ∑ p ∈ range 3, m.g u u p p ≤ 5 * ⟪u, u⟫
  · have := m.kill_le u occ nd h z
    --> this : m.n1 occ.toFinset u ≤ (↑occ.length - 1) * nq u
    rw [e, n1g, show occ.length = 6 from rfl] at this; push_cast at this; unfold nq at this; /-> this : ∑ p ∈ range 3, m.g u u p p ≤ (6 - 1) * ⟪u, u⟫ -/ linarith
  --> ⊢ ∀ p < 3, ∑ q ∈ range 3, m.G u p q p q ≤ 4 * m.g u u p p
  intro p hp
  --> p : ℕ;  hp : p < 3
  rw [← n1G, g, mul_sum]; refine sl fun s hs => ?_
  --> s : ℕ;  hs : s < 2  ⊢ m.n1 (range 3 ×ˢ range 2) ((m.A (p, s)) u) ≤ 4 * ⟪(m.a s p) u, (m.a s p) u⟫
  have mem : (p,s) ∈ occ := by rw [← List.mem_toFinset, e]; /-> ⊢ (p, s) ∈ range 3 ×ˢ range 2 -/ simp [hp, hs]
  have P := List.perm_cons_erase mem
  --> P : occ.Perm ((p, s) :: occ.erase (p, s))
  have := m.kill_le (m.A (p,s) u) (occ.erase (p,s)) (nd.erase _) (fun j hj => h j (List.mem_of_mem_erase hj)) (m.kill_perm P u z)
  --> this : m.n1 (occ.erase (p, s)).toFinset ((m.A (p, s)) u) ≤ (↑(occ.erase (p, s)).length - 1) * nq ((m.A (p, s)) u)
  rw [List.length_erase_of_mem mem, show occ.length - 1 = 5 from rfl] at this
  --> this : m.n1 (occ.erase (p, s)).toFinset ((m.A (p, s)) u) ≤ (↑5 - 1) * nq ((m.A (p, s)) u)
  rw [← e, List.toFinset_eq_of_perm _ _ P, List.toFinset_cons, m.n1i _ (by rw [List.mem_toFinset]; exact nd.not_mem_erase), A0]
  --> ⊢ 0 + m.n1 (occ.erase (p, s)).toFinset ((m.A (p, s)) u) ≤ 4 * ⟪(m.a s p) u, (m.a s p) u⟫
  change _ ≤ 4 * nq (m.A (p,s) u); push_cast at this; /-> this : m.n1 (occ.erase (p, s)).toFinset ((m.A (p, s)) u) ≤ (5 - 1) * nq ((m.A (p, s)) u)  ⊢ 0 + m.n1 (occ.erase (p, s)).toFinset ((m.A (p, s)) u) ≤ 4 * nq ((m.A (p, s)) u) -/ linarith
def EX (X : ℕ → ℝ) (c : ℝ) := ∑ p ∈ range n, ∑ q ∈ range n, X (n*p+q) • m.E u p q + c • u
theorem EX_in (X c) : ⟪m.EX u X c, w⟫ = S2 n (fun p q => X (n*p+q) * m.g u w p q) + c * ⟪u,w⟫ := by
  simp only [EX, inner_add_left, sum_inner, real_inner_smul_left, E_in, S2]
theorem EX_sq (X c) : nq (m.EX u X c) = S4 n (fun p q r s => X (n*p+q) * X (n*r+s) * ⟪m.E u p q, m.E u r s⟫) + 2*c * S2 n (fun p q => X (n*p+q) * m.g u u p q) + c*c * ⟪u,u⟫ := by
  rw [nq, EX, real_inner_add_add_self]; simp only [real_inner_smul_right, sum_inner, real_inner_smul_left]
  --> ⊢ ∑ x ∈ range n, ∑ x_1 ∈ range n, X (n * x + x_1) * ⟪m.E u x x_1, ∑ p ∈ range n, ∑ q ∈ range n, X (n * p + q) • m.E u p q⟫ + 2 * ∑ x ∈ range n, ∑ x_1 ∈ range n, c * (X (n * x + x_1) * ⟪m.E u x x_1, u⟫) + c * (c * ⟪u, u⟫) = …
  congr 1; congr 1
  --> ⊢ ∑ x ∈ range n, ∑ x_1 ∈ range n, X (n * x + x_1) * ⟪m.E u x x_1, ∑ p ∈ range n, ∑ q ∈ range n, X (n * p + q) • m.E u p q⟫ = S4 n fun p q r s => X (n * p + q) * X (n * r + s) * ⟪m.E u p q, m.E u r s⟫
  · simp only [inner_sum, real_inner_smul_right, mul_sum, S4]; /-> ⊢ ∑ x ∈ range n, ∑ x_1 ∈ range n, ∑ x_2 ∈ range n, ∑ i ∈ range n, X (n * x + x_1) * (X (n * x_2 + i) * ⟪m.E u x x_1, m.E u x_2 i⟫) = ∑ x ∈ range n, ∑ x_1 ∈ range n, ∑ x_2 ∈ range n, ∑ x_3 ∈ range n, X (n * x + x_1) * X (n * x_2 + x_3) * ⟪m.E u x x_1, m.E u x_2 x_3⟫ -/ sring
  --> ⊢ 2 * ∑ x ∈ range n, ∑ x_1 ∈ range n, c * (X (n * x + x_1) * ⟪m.E u x x_1, u⟫) = 2 * c * S2 n fun p q => X (n * p + q) * m.g u u p q
  · simp only [E_in, S2, mul_sum]; /-> ⊢ ∑ x ∈ range n, ∑ i ∈ range n, 2 * (c * (X (n * x + i) * m.g u u x i)) = ∑ x ∈ range n, ∑ i ∈ range n, 2 * c * (X (n * x + i) * m.g u u x i) -/ sring
  --> ⊢ c * (c * ⟪u, u⟫) = c * c * ⟪u, u⟫
  · ring
theorem cert {ZG ZT Y H X GS : ℕ → ℕ → ℝ} {xc x : ℕ → ℝ} {o : ℝ} (hG : psd (n*n) ZG) (hT : psd (n*n) ZT) (hY : psd n Y) (hH : psd n H) (ho : 0 ≤ o) (hx : ∀ i < 4, 0 ≤ x i) (hn : 3 ≤ n)
    (hu : m.N u = (6:ℝ) • u) (z : m.kill occ u = 0 ∨ ∀ i < 4, x i = 0) (hS : ∀ a b, GS a b = ZG a b + ∑ k ∈ range 3, X k a * X k b) :
    ∑ k ∈ range 3, nq (m.EX u (X k) (xc k)) ≤ (∑ k ∈ range 3, xc k * xc k + 12 * ∑ p ∈ range n, H p p + 30*o + 5*x 3) * ⟪u,u⟫
    + S2 n (fun p r => (∑ q ∈ range n, GS (n*p+q) (n*r+q) + 1.5 * ∑ q ∈ range n, ZT (n*p+q) (n*r+q) + 5*(Y p r - H p r) + ∑ k ∈ range 3, 2 * xc k * X k (n*p+r) + kd p r * ((if p < 3 then 4*x p - x 3 else 0) - (2 * ∑ p ∈ range n, H p p + 10*o))) * m.g u u p r)
    + S4 n (fun a b c d => (GS (n*a+c) (n*d+b) - 0.5 * ZT (n*a+c) (n*d+b) - ZT (n*a+d) (n*c+b) + kd b d * (H a c - Y a c + kd a c * (o - if a < 3 ∧ b < 3 then x a else 0))) * m.G u a b c d) := by
  have r1 (Z : ℕ → ℕ → ℝ) : S4 n (fun p q r s => Z (n*p+q) (n*r+s) * (kd q s * m.g u u p r)) = S2 n fun p r => (∑ q ∈ range n, Z (n*p+q) (n*r+q)) * m.g u u p r := by
    simp only [mul_left_comm _ (kd _ _), s4k, sum_mul]
  have r2 (Z : ℕ → ℕ → ℝ) : S4 n (fun p q r s => Z (n*p+q) (n*r+s) * m.G u p s q r) = S4 n fun a b c d => Z (n*a+c) (n*d+b) * m.G u a b c d := by
    conv_lhs => rw [sw3, sw2]
  have r3 : S4 n (fun p q r s => ZT (n*p+q) (n*r+s) * m.G u p s r q) = S4 n fun a b c d => ZT (n*a+d) (n*c+b) * m.G u a b c d := by
    conv_lhs => rw [sw3, sw2, sw3]
  have a1 := ps4 hG (m.E u)
  --> a1 : 0 ≤ S4 n fun p q r s => ZG (n * p + q) (n * r + s) * ⟪m.E u p q, m.E u r s⟫
  have a2 : S4 n (fun p q r s => GS (n*p+q) (n*r+s) * ⟪m.E u p q, m.E u r s⟫) = S4 n fun p q r s => GS (n*p+q) (n*r+s) * (kd q s * m.g u u p r) + GS (n*p+q) (n*r+s) * m.G u p s q r :=
    s4c fun _ _ _ a _ _ _ b => by rw [m.EE u a b, mul_add]
  rw [s4a, r1, r2] at a2
  --> a2 : … = (S2 n fun p r => (∑ q ∈ range n, GS (n * p + q) (n * r + q)) * m.g u u p r) + S4 n fun a b c d => GS (n * a + c) (n * d + b) * m.G u a b c d
  conv_lhs at a2 => simp only [hS, sum_range_succ, sum_range_zero, zero_add, add_mul, s4a]
  --> a2 : (S4 n fun p q r s => ZG (n * p + q) (n * r + s) * ⟪m.E u p q, m.E u r s⟫) + (((S4 n fun p q r s => X 0 (n * p + q) * X 0 (n * r + s) * ⟪m.E u p q, m.E u r s⟫) + S4 n fun p q r s => X 1 (n * p + q) * X 1 (n * r + s) * ⟪m.E u p q, m.E u r s⟫) + S4 n fun p q r s => X 2 (n * p + q) * X 2 (n * r + s) * ⟪m.E u p q, m.E u r s⟫) = …
  have a3 := m.GT u hT
  --> a3 : 0 ≤ S4 n fun p q r s => ZT (n * p + q) (n * r + s) * (1.5 * (kd q s * m.g u u p r) - m.G u p s r q - 0.5 * m.G u p s q r)
  simp only [mul_sub, s4s, mul_left_comm _ (1.5:ℝ), mul_left_comm _ (0.5:ℝ), s4m, r1 ZT, r2 ZT, r3] at a3
  --> a3 : 0 ≤ ((1.5 * S2 n fun p r => (∑ q ∈ range n, ZT (n * p + q) (n * r + q)) * m.g u u p r) - S4 n fun a b c d => ZT (n * a + d) (n * c + b) * m.G u a b c d) - 0.5 * S4 n fun a b c d => ZT (n * a + c) (n * d + b) * m.G u a b c d
  have a4 := m.CY u hY hu
  --> a4 : 0 ≤ S2 n fun p r => Y p r * m.C u p r
  have a5 := m.CH u hH hu
  --> a5 : 0 ≤ S2 n fun p r => H p r * (kd p r * (12 * ⟪u, u⟫ - 2 * ∑ q ∈ range n, m.g u u q q) - m.C u p r)
  simp only [mul_sub (H _ _), s2s, mul_left_comm _ (kd _ _), s2k, ← sum_mul] at a5
  --> a5 : 0 ≤ ∑ p ∈ range n, (H p p * (12 * ⟪u, u⟫) - H p p * (2 * ∑ q ∈ range n, m.g u u q q)) - S2 n fun p q => H p q * m.C u p q
  have a6 := mul_nonneg ho (m.OO u)
  --> a6 : 0 ≤ o * (30 * ⟪u, u⟫ - 10 * ∑ p ∈ range n, m.g u u p p + S2 n fun p q => m.G u p q p q)
  have a7 : 0 ≤ x 3 * (5 * ⟪u,u⟫ - ∑ p ∈ range 3, m.g u u p p) + ∑ p ∈ range 3, x p * (4 * m.g u u p p - ∑ q ∈ range 3, m.G u p q p q) := by
    rcases z with z | z
    --> z : (m.kill occ) u = 0
    · have := m.XX u hn z
      --> this : ∑ p ∈ range 3, m.g u u p p ≤ 5 * ⟪u, u⟫ ∧ ∀ p < 3, ∑ q ∈ range 3, m.G u p q p q ≤ 4 * m.g u u p p
      exact add_nonneg (mul_nonneg (hx 3 (by omega)) (sub_nonneg.2 this.1)) (sum_nonneg fun p hp => mul_nonneg (hx p (by have := mem_range.1 hp; omega)) (sub_nonneg.2 (this.2 p (mem_range.1 hp))))
    --> z : ∀ i < 4, x i = 0
    · simp [sum_range_succ, z]
  have cut (f : ℕ → ℝ) : ∑ p ∈ range n, (if p < 3 then f p else 0) = ∑ p ∈ range 3, f p := by
    rw [← sum_filter]; congr 1; ext; simp; /-> ⊢ a✝ < 3 → a✝ < n -/ omega
  have cut2 (f : ℕ → ℕ → ℝ) : ∑ p ∈ range n, ∑ q ∈ range n, (if p < 3 ∧ q < 3 then f p q else 0) = ∑ p ∈ range 3, ∑ q ∈ range 3, f p q := by
    simp only [ite_and, sum_ite_irrel, sum_const_zero, cut]
  simp only [C, mul_sub, s2s, mul_left_comm _ (5:ℝ), s2m] at a4 a5
  --> a4 : 0 ≤ (5 * S2 n fun p q => Y p q * m.g u u p q) - S2 n fun p q => Y p q * ∑ q_1 ∈ range n, m.G u p q_1 q q_1
  --> a5 : 0 ≤ … - ((5 * S2 n fun p q => H p q * m.g u u p q) - S2 n fun p q => H p q * ∑ q_1 ∈ range n, m.G u p q_1 q q_1)
  simp only [sum_range_succ, sum_range_zero, zero_add, EX_sq, add_mul, sub_mul, mul_assoc, s2a, s2s, s4a, s4s, s2m, s4m, s4k, s2k, sum_add_distrib, sum_sub_distrib, ← mul_sum, ← sum_mul, ite_mul, zero_mul, cut, cut2] at a2 a3 a5 a7 ⊢
  --> a2 : … + (((S4 n fun p q r s => X 0 (n * p + q) * (X 0 (n * r + s) * ⟪m.E u p q, m.E u r s⟫)) + S4 n fun p q r s => X 1 (n * p + q) * (X 1 (n * r + s) * ⟪m.E u p q, m.E u r s⟫)) + S4 n fun p q r s => X 2 (n * p + q) * (X 2 (n * r + s) * ⟪m.E u p q, m.E u r s⟫)) = …
  --> a5 : 0 ≤ (∑ i ∈ range n, H i i) * (12 * ⟪u, u⟫) - (∑ i ∈ range n, H i i) * (2 * ∑ q ∈ range n, m.g u u q q) - …
  --> a7 : 0 ≤ x 3 * (5 * ⟪u, u⟫ - (m.g u u 0 0 + m.g u u 1 1 + m.g u u 2 2)) + (x 0 * (4 * m.g u u 0 0 - (m.G u 0 0 0 0 + m.G u 0 1 0 1 + m.G u 0 2 0 2)) + x 1 * (4 * m.g u u 1 1 - (m.G u 1 0 1 0 + m.G u 1 1 1 1 + m.G u 1 2 1 2)) + x 2 * (4 * m.g u u 2 2 - (m.G u 2 0 2 0 + m.G u 2 1 2 1 + m.G u 2 2 2 2)))
  --> ⊢ (long)
  rw [S2] at a6
  --> a6 : 0 ≤ o * (30 * ⟪u, u⟫ - 10 * ∑ p ∈ range n, m.g u u p p + ∑ p ∈ range n, ∑ q ∈ range n, m.G u p q p q)
  --> ⊢ (long)
  linarith
end Car
open Fock FockSpace in
def car {n : ℕ} (f : ℕ → Space → ℝ) (hf : ∀ p, Rapid (f p)) (on : ∀ p < n, ∀ q < n, ∫ x, f p x * f q x = kd p q) : Car n where
  a s p := destroy s (f p)
  c s p := create s (f p)
  N := number 0 (fun _ => 1) + number 1 (fun _ => 1)
  adj _ _ _ _ := inner_create _ _ _
  aa _ _ _ _ _ := destroy_destroy _ _ _
  ac s p t q u a b := by rw [destroy_create _ _ _ (hf _) (hf _), on p a q b, kd_eq s]; /-> ⊢ (if s = t then kd p q else 0) • u - (create t (f q)) ((destroy s (f p)) u) = ((if s = t then 1 else 0) * kd p q) • u - (create t (f q)) ((destroy s (f p)) u) -/ simp
  Na s p u h := by
    --> ⊢ ((number 0 fun x => 1) + number 1 fun x => 1) ((destroy s (f p)) u) = (destroy s (f p)) (((number 0 fun x => 1) + number 1 fun x => 1) u) - (destroy s (f p)) u
    simp only [LinearMap.add_apply, number_destroy _ _ _ (hf p) measurable_const fun _ => le_refl |(1:ℝ)|]
    --> ⊢ ((destroy s (f p)) ((number 0 fun x => 1) u) - if s = 0 then (destroy s fun y => 1 * f p y) u else 0) + ((destroy s (f p)) ((number 1 fun x => 1) u) - if s = 1 then (destroy s fun y => 1 * f p y) u else 0) = (destroy s (f p)) ((number 0 fun x => 1) u + (number 1 fun x => 1) u) - (destroy s (f p)) u
    interval_cases s <;> simp <;> abel
  Nc s p u h := by
    --> ⊢ ((number 0 fun x => 1) + number 1 fun x => 1) ((create s (f p)) u) = (create s (f p)) (((number 0 fun x => 1) + number 1 fun x => 1) u) + (create s (f p)) u
    simp only [LinearMap.add_apply, number_create _ _ _ (hf p) measurable_const fun _ => le_refl |(1:ℝ)|]
    --> ⊢ ((create s (f p)) ((number 0 fun x => 1) u) + if s = 0 then (create s fun y => 1 * f p y) u else 0) + ((create s (f p)) ((number 1 fun x => 1) u) + if s = 1 then (create s fun y => 1 * f p y) u else 0) = (create s (f p)) ((number 0 fun x => 1) u + (number 1 fun x => 1) u) + (create s (f p)) u
    interval_cases s <;> simp <;> abel
  le u := by
    --> ⊢ ∑ p ∈ range n, ∑ s ∈ range 2, ⟪(destroy s (f p)) u, (destroy s (f p)) u⟫ ≤ ⟪u, ((number 0 fun x => 1) + number 1 fun x => 1) u⟫
    have A (s) : ∑ p ∈ range n, ⟪destroy s (f p) u, destroy s (f p) u⟫ ≤ ⟪u, number s (fun _ => 1) u⟫ := by
      have b := (Bounded.const (X := Space) 1).onSpin s
      --> b : Bounded (onSpin s fun x => 1)
      have T (p) := tame_orbital ⟨s,0⟩ (hf p)
      --> T : ∀ (p : ℕ), Tame (tag { spin := s, copy := 0 } (f p))
      refine sum_remove_le u (fun p _ => T p) b fun w hw => ?_
      --> w : Label × Space → ℝ;  hw : Tame w
      --> ⊢ ∑ i ∈ range n, (∫ (y : Label × Space), tag { spin := s, copy := 0 } (f i) y * w y) ^ 2 ≤ ∫ (y : Label × Space), onSpin s (fun x => 1) y * w y * w y
      refine le_of_eq_of_le (sum_congr rfl fun p hp => ?_) ((bessel (range n) (fun p _ => (T p).memLp)
        (fun p a q b => ?_) (b.mul_tame hw).memLp).trans_eq ?_)
      --> p : ℕ;  hp : p ∈ range n
      --> ⊢ (∫ (y : Label × Space), tag { spin := s, copy := 0 } (f p) y * w y) ^ 2 = (∫ (x : Label × Space), tag { spin := s, copy := 0 } (f p) x * (onSpin s (fun x => 1) x * w x)) ^ 2
      · simp only [integral_tag (volume_label _)]; /-> ⊢ (∫ (y : Space), f p y * w ({ spin := s, copy := 0 }, y)) ^ 2 = (∫ (y : Space), f p y * (onSpin s (fun x => 1) ({ spin := s, copy := 0 }, y) * w ({ spin := s, copy := 0 }, y))) ^ 2 -/ simp [onSpin]
      --> p : ℕ;  a : p ∈ range n;  q : ℕ;  b : q ∈ range n
      --> ⊢ ∫ (x : Label × Space), tag { spin := s, copy := 0 } (f p) x * tag { spin := s, copy := 0 } (f q) x = if p = q then 1 else 0
      · rw [integral_tag (volume_label _)]; /-> ⊢ ∫ (y : Space), f p y * tag { spin := s, copy := 0 } (f q) ({ spin := s, copy := 0 }, y) = if p = q then 1 else 0 -/ simpa [tag, kd_eq] using on p (mem_range.1 a) q (mem_range.1 b)
      --> ⊢ ∫ (x : Label × Space), (onSpin s (fun x => 1) x * w x) ^ 2 = …
      · simp +contextual [onSpin, sq]
    --> A : ∀ (s : ℕ), ∑ p ∈ range n, ⟪(destroy s (f p)) u, (destroy s (f p)) u⟫ ≤ ⟪u, (number s fun x => 1) u⟫
    rw [sum_comm, sum_range_succ, sum_range_one, LinearMap.add_apply, inner_add_right]; /-> ⊢ ∑ x ∈ range n, ⟪(destroy 0 (f x)) u, (destroy 0 (f x)) u⟫ + ∑ x ∈ range n, ⟪(destroy 1 (f x)) u, (destroy 1 (f x)) u⟫ ≤ ⟪u, (number 0 fun x => 1) u⟫ + ⟪u, (number 1 fun x => 1) u⟫ -/ exact add_le_add (A 0) (A 1)
end W
end
end

-- Module Pair
def Pair.Facts : Prop :=
  (((3 : ℕ) ≤ (Numerics.«NO»)) ∧ ((∀ «i» : ℕ, «i» < (4 : ℕ) → ((Numerics.«cxx» (1 : ℕ) «i») = (0 : ℝ))) ∧ (∀ «e» : ℕ, «e» < (2 : ℕ) → ((Numerics.psd (Numerics.«NO») fun «p» «q» : ℕ => (Numerics.«cYY» «e» «p» «q»)) ∧ ((Numerics.psd (Numerics.«NO») fun «p» «q» : ℕ => … (the rest restates the numerics in Lean)
section
noncomputable section
namespace W
open QM Numerics Finset
theorem guard_eq {K : ℕ} {r : ℕ → ℕ → ℕ} {b cl : ℕ → ℕ} (c d A : ℕ → ℕ → ℝ) {u v} (hu : ∀ k < K, cl (b (r u k)) = pcl u) (hv : ∀ k < K, cl (b (r v k)) = pcl v) :
    sform K r c d (fun i j => if b i = b j then A i j else 0) u v = if pcl u = pcl v then ∑ k ∈ range K, ∑ l ∈ range K, if b (r u k) = b (r v l) then c u k * A (r u k) (r v l) * d v l else 0 else 0 := by
  simp only [sform, mul_ite, ite_mul, mul_zero, zero_mul]; split_ifs with h; /-> h : pcl u = pcl v  ⊢ (∑ x ∈ range K, ∑ x_1 ∈ range K, if b (r u x) = b (r v x_1) then c u x * A (r u x) (r v x_1) * d v x_1 else 0) = … -/ · rfl
  --> h : ¬pcl u = pcl v
  --> ⊢ (∑ x ∈ range K, ∑ x_1 ∈ range K, if b (r u x) = b (r v x_1) then c u x * A (r u x) (r v x_1) * d v x_1 else 0) = 0
  exact sum_eq_zero fun k hk => sum_eq_zero fun l hl => if_neg fun e => h (by rw [← hu k (mem_range.1 hk), e, hv l (mem_range.1 hl)])
theorem GZ_psd (H : Pair.Facts) (w) : psd (NO*NO) (GZ w) := by
  have h := H.2.1
  --> h : ∀ u < NO * NO, ∀ k < 2, grw u k < NO * NO ∧ gcl (gbl (grw u k)) = pcl u
  have e (k d e) : Gm w k d e = ∑ a ∈ range k, gfa (gof w d + a) * gfa (gof w e + a) := by unfold Gm; /-> ⊢ (if gdk w d = k ∧ gst d ≤ e ∧ e ≤ d then Gt w d (e - gst d) else …) = ∑ a ∈ range k, gfa (gof w d + a) * gfa (gof w e + a) -/ split_ifs with h <;> simp [Gt, *]
  have e (k d f) : Gm w k (max d f) (min d f) = ∑ a ∈ range k, gfa (gof w d + a) * gfa (gof w f + a) := by rcases le_total d f with h | h <;> simp [e, h, mul_comm]
  refine psd_congr (A := sform 2 grw gcf gcf _) (fun x => le_of_le_of_eq (psd_mask gbl (gbk w) (fun r a => gfa (gof w (gdr r) + a)) _) (quad_sform fun u hu k hk => (h u hu k hk).1).symm) fun u hu v hv => ?_
  --> u : ℕ;  hu : u < NO * NO;  v : ℕ;  hv : v < NO * NO
  --> ⊢ sform 2 grw gcf gcf (fun i j => if gbl i = gbl j then ∑ a ∈ range (gbk w (gbl i)), gfa (gof w (gdr i) + a) * gfa (gof w (gdr j) + a) else 0) u v = GZ w u v
  rw [guard_eq (cl := gcl) _ _ _ (fun k hk => (h u hu k hk).2) (fun k hk => (h v hv k hk).2)]; /-> ⊢ (if pcl u = pcl v then ∑ k ∈ range 2, ∑ l ∈ range 2, if gbl (grw u k) = gbl (grw v l) then (gcf u k * ∑ a ∈ range (gbk w (gbl (grw u k))), gfa (gof w (gdr (grw u k)) + a) * gfa (gof w (gdr (grw v l)) + a)) * gcf v l else 0 else 0) = GZ w u v -/ simp only [GZ, e]
theorem NN_dual (H : Pair.Facts) {e} (he : e < 2) : Dual (NO*NO) OM (NN e) := by
  obtain ⟨-,-,h,p1,p2,⟨be,re⟩,hI,hO,hN,hP,-⟩ := H
  --> h : ∀ u < NO * NO, ∀ k < 4, drw u k < NO * NO ∧ dcl (dbl (drw u k)) = pcl u
  --> p1 : ∀ r < NO * NO, dbl r < psz 4 ∧ dpl r < esz (dbe (dbl r)) ∧ dof (dbl r) + dpl r = r
  --> p2 : ∀ b < psz 4, ∀ i < esz (dbe b), dof b + i < NO * NO ∧ dbl (dof b + i) = b ∧ dpl (dof b + i) = i
  --> be : ∀ b < psz 4, dbe b < psz 5;  re : ∀ b < psz 5, ∀ i < esz b, ere (eof b + i) = b
  --> hI : ∀ u < NO * NO, ∀ v < NO * NO, FI u v = kd u v
  --> hO : ∀ u < NO * NO, ∀ v < NO * NO, |FO u v - OM u v - if u = v then ↑(NO * NO) * tol else 0| ≤ tol
  --> hN : ∀ e < 2, ∀ u < NO * NO, ∀ v < NO * NO, |FN e u v - NN e u v - if u = v then ↑(NO * NO) * tol else 0| ≤ tol
  --> hP : ∀ e < 2, ∀ b < psz 5, psd (esz b) fun i j => Os b i j - ∑ l ∈ range (esz b), Os b l i * Pt e (eof b + j) l - tol * kd i j
  have p : Part (NO*NO) (psz 4) dbl dpl dof fun b => esz (dbe b) := ⟨p1,p2⟩
  have G (c d A) {u v} (hu hv) := guard_eq (K := 4) (r := drw) (b := dbl) (cl := dcl) c d A (fun k hk => (h u hu k hk).2) (fun k hk => (h v hv k hk).2)
  --> G : ∀ (c d A : ℕ → ℕ → ℝ) {u v : ℕ}, u < NO * NO → v < NO * NO → sform 4 drw c d (fun i j => if dbl i = dbl j then A i j else 0) u v = if pcl u = pcl v then ∑ k ∈ range 4, ∑ l ∈ range 4, if dbl (drw u k) = dbl (drw v l) then c u k * A (drw u k) (drw v l) * d v l else 0 else 0
  have D := (p.dual (A := fun b => Os (dbe b)) (B := fun b i j => Nt e (eof (dbe b) + i) j) fun b hb => dual_of (e := tol) (by unfold tol; norm_num) (psd_congr (hP e he _ (be b hb)) fun i hi j hj => by
    --> b : ℕ;  hb : b < psz 4;  i : ℕ;  hi : i < esz (dbe b);  j : ℕ;  hj : j < esz (dbe b)
    --> ⊢ Os (dbe b) i j - ∑ l ∈ range (esz (dbe b)), Os (dbe b) l i * Pt e (eof (dbe b) + j) l - tol * kd i j = Os (dbe b) i j - ∑ l ∈ range (esz (dbe b)), Os (dbe b) l i * ∑ k ∈ range (esz (dbe b)), Nt e (eof (dbe b) + l) k * Os (dbe b) k j - tol * kd i j
    congr 2; exact sc fun l hl => by simp only [Pt, re _ (be b hb) j hj, hl, if_true, Os])).sform (c := dce) (d := dfe) (fun u hu k hk => (h u hu k hk).1) fun u hu v hv => by
    --> u : ℕ;  hu : u < NO * NO;  v : ℕ;  hv : v < NO * NO  ⊢ sform 4 drw dce dfe kd u v = kd u v
    rw [← hI u hu v hv, FI, ← G dce dfe kd hu hv]; congr 1; ext i j; /-> i j : ℕ  ⊢ kd i j = if dbl i = dbl j then kd i j else 0 -/ by_cases h : i = j <;> simp [kd_eq, h]
  --> D : Dual (NO * NO) (sform 4 drw dce dce fun r s => if dbl r = dbl s then Os (dbe (dbl r)) (dpl r) (dpl s) else 0) (sform 4 drw dfe dfe fun r s => if dbl r = dbl s then Nt e (eof (dbe (dbl r)) + dpl r) (dpl s) else 0)
  intro v; obtain ⟨y,hy⟩ := D v
  --> v y : ℕ → ℝ
  --> hy : quad (NO * NO) (sform 4 drw dfe dfe fun r s => if dbl r = dbl s then Nt e (eof (dbe (dbl r)) + dpl r) (dpl s) else 0) v ≤ 2 * dot (NO * NO) y v - quad (NO * NO) (sform 4 drw dce dce fun r s => if dbl r = dbl s then Os (dbe (dbl r)) (dpl r) (dpl s) else 0) y
  --> ⊢ ∃ y, quad (NO * NO) (NN e) v ≤ 2 * dot (NO * NO) y v - quad (NO * NO) OM y
  refine ⟨y, (near_le (e := tol) fun u hu v hv => ?_).trans (hy.trans (sub_le_sub_left (near_le (e := tol) fun u hu v hv => ?_) _))⟩ <;> rw [G _ _ _ hu hv]
  --> hy : quad (NO * NO) … v✝ ≤ 2 * dot (NO * NO) y v✝ - …;  u : ℕ;  hu : u < NO * NO;  v : ℕ
  --> hv : v < NO * NO
  --> ⊢ |(if pcl u = pcl v then ∑ k ∈ range 4, ∑ l ∈ range 4, if dbl (drw u k) = dbl (drw v l) then dfe u k * Nt e (eof (dbe (dbl (drw u k))) + dpl (drw u k)) (dpl (drw v l)) * dfe v l else 0 else 0) - NN e u v - if u = v then ↑(NO * NO) * tol else 0| ≤ tol
  · exact hN e he u hu v hv
  --> hy : quad (NO * NO) … v✝ ≤ 2 * dot (NO * NO) y v✝ - …;  u : ℕ;  hu : u < NO * NO;  v : ℕ
  --> hv : v < NO * NO
  --> ⊢ |(if pcl u = pcl v then ∑ k ∈ range 4, ∑ l ∈ range 4, if dbl (drw u k) = dbl (drw v l) then dce u k * Os (dbe (dbl (drw u k))) (dpl (drw u k)) (dpl (drw v l)) * dce v l else 0 else 0) - OM u v - if u = v then ↑(NO * NO) * tol else 0| ≤ tol
  · exact hO u hu v hv
theorem NN_sum (H : Pair.Facts) {e} (he : e < 2) (m : Car NO) (w : Fock) :
    ∑ u ∈ range (NO*NO), ∑ v ∈ range (NO*NO), NN e u v * m.G w (u/NO) (u%NO) (v/NO) (v%NO) = 2 * S4 NO fun a b c d => N1 e a b c d * m.G w a b c d := by
  trans S4 NO fun a b c d => (N0 e a b c d + N0 e b a d c) * m.G w a b c d
  --> ⊢ … = S4 NO fun a b c d => (N0 e a b c d + N0 e b a d c) * m.G w a b c d
  · exact (sum_range_div_mod NO NO fun a b => ∑ v ∈ range (NO*NO), (N0 e a b (v/NO) (v%NO) + N0 e b a (v%NO) (v/NO)) * m.G w a b (v/NO) (v%NO)).trans (sc fun a _ => sc fun b _ => sum_range_div_mod NO NO fun c d => (N0 e a b c d + N0 e b a d c) * m.G w a b c d)
  --> ⊢ (S4 NO fun a b c d => (N0 e a b c d + N0 e b a d c) * m.G w a b c d) = …
  have : (S4 NO fun a b c d => N0 e b a d c * m.G w a b c d) = S4 NO fun a b c d => N0 e a b c d * m.G w a b c d := by
    rw [sw1, sw3]; /-> ⊢ (S4 NO fun p q r s => N0 e p q r s * m.G w q p s r) = S4 NO fun a b c d => N0 e a b c d * m.G w a b c d -/ exact s4c fun _ _ _ _ _ _ _ _ => by rw [m.G_swap]
  simp only [add_mul, s4a, this, ← two_mul]; congr 1
  --> ⊢ (S4 NO fun p q r s => N0 e p q r s * m.G w p q r s) = S4 NO fun a b c d => N1 e a b c d * m.G w a b c d
  refine s4c fun a ha b hb c hc d hd => ?_; congr 1
  --> a : ℕ;  ha : a < NO;  b : ℕ;  hb : b < NO;  c : ℕ;  hc : c < NO;  d : ℕ;  hd : d < NO
  --> ⊢ N0 e a b c d = N1 e a b c d
  unfold N0; split_ifs with h; /-> h : b = d ∨ omu a = omu c ∧ omu d = omu b ∨ pcl (NO * a + c) = pcl (NO * d + b) ∨ pcl (NO * a + d) = pcl (NO * c + b)  ⊢ N1 e a b c d = N1 e a b c d -/ · rfl
  --> h : ¬(b = d ∨ omu a = omu c ∧ omu d = omu b ∨ pcl (NO * a + c) = pcl (NO * d + b) ∨ pcl (NO * a + d) = pcl (NO * c + b))
  --> ⊢ 0 = N1 e a b c d
  simp only [not_or] at h
  --> h : ¬b = d ∧ ¬(omu a = omu c ∧ omu d = omu b) ∧ ¬pcl (NO * a + c) = pcl (NO * d + b) ∧ ¬pcl (NO * a + d) = pcl (NO * c + b)
  have X := (H.1.2.2 e he).2.2.2.2
  --> X : ∀ k < 3, ∀ p < NO, ∀ q < NO, omu p = omu q ∨ cXX e k (NO * p + q) = 0
  have : ∑ k ∈ range 3, cXX e k (NO*a+c) * cXX e k (NO*d+b) = 0 := sum_eq_zero fun k hk => mul_eq_zero.2 (by
    --> k : ℕ;  hk : k ∈ range 3  ⊢ cXX e k (NO * a + c) = 0 ∨ cXX e k (NO * d + b) = 0
    have := X k (mem_range.1 hk) a ha c hc; have := X k (mem_range.1 hk) d hd b hb; have := h.2.1; /-> this✝¹ : omu a = omu c ∨ cXX e k (NO * a + c) = 0;  this✝ : omu d = omu b ∨ cXX e k (NO * d + b) = 0;  this : ¬(omu a = omu c ∧ omu d = omu b) -/ tauto)
  simp [N1, GS, GZ, this, h.1, h.2.2, kd_eq]
theorem dm {n u : ℕ} (h : u < n*n) : u/n < n ∧ u%n < n := ⟨Nat.div_lt_of_lt_mul h, Nat.mod_lt _ (Nat.pos_of_ne_zero (by rintro rfl; simp at h))⟩
theorem soft_slow {X : Type} [NormedAddCommGroup X] [NormedSpace ℝ X] [MeasurableSpace X] [BorelSpace X] {f : X → ℝ} {m : ℝ} (h : 0 ≤ m) (hf : Continuous f) : Slow fun x => softCoulomb m (f x) :=
  .of_bounded (Continuous.measurable (by unfold softCoulomb; fun_prop)) _ fun _ => abs_softCoulomb_le h _
def SR (r : ℝ) := 1/r - softCoulomb 0.1 r + 0.001
theorem SR_w {N} {i j : Fin N} (h : i ≠ j) : Weight fun x : Config N => SR ‖x i - x j‖ :=
  ((show Weight fun x : Config N => 1/‖x i - x j‖ by fun_prop (disch := assumption)).sub (soft_slow (by norm_num) (by fun_prop)).weight).add (.const _)
theorem bazley2 (P : Pot.Facts) (E : Eri.Facts) (H : Pair.Facts) {e} (he : e < 2) {f : Config 2 → ℝ} (hf : Test f) :
    quad (NO*NO) (NN e) (fun a => ∫ y, orb (a/NO) (y 0) * orb (a%NO) (y 1) * f y) ≤ ∫ y, SR ‖y 0 - y 1‖ * f y^2 := by
  obtain ⟨y,hy⟩ := NN_dual H he fun a => ∫ y, orb (a/NO) (y 0) * orb (a%NO) (y 1) * f y
  --> y : ℕ → ℝ
  --> hy : (quad (NO * NO) (NN e) fun a => ∫ (y : Config 2), orb (a / NO) (y 0) * orb (a % NO) (y 1) * f y) ≤ (2 * dot (NO * NO) y fun a => ∫ (y : Config 2), orb (a / NO) (y 0) * orb (a % NO) (y 1) * f y) - quad (NO * NO) OM y
  refine hy.trans ?_; clear hy
  --> ⊢ (2 * dot (NO * NO) y …) - quad (NO * NO) OM y ≤ …
  let g (a : ℕ) (y : Config 2) := orb (a/NO) (y 0) * orb (a%NO) (y 1)
  have tg (a) : Trial (g a) := by
    have h (f k : Space → ℝ) (hf : Trial f) (hk : Trial k) : Trial fun y : Config 2 => f (y 0) * k (y 1) := by fun_prop
    exact h _ _ (orb_t _) (orb_t _)
  have tw := SR_w (N := 2) (i := 0) (j := 1) (by decide)
  --> tw : Weight fun x => SR ‖x 0 - x 1‖
  have wo : Weight fun y : Config 2 => Om ‖y 0 - y 1‖ := by
    have h (f : ℕ → Config 2 → ℝ) (hf : ∀ j, Tempered (f j)) : Weight fun x => ∑ j ∈ range 14, ow j * f j x := by fun_prop
    exact h _ fun j => Tempered.exp (by fun_prop) 0 fun x => by nlinarith [og_nn j, sq_nonneg ‖x 0-x 1‖]
  have q (a) (ha : a < NO*NO) (b) (hb : b < NO*NO) : OM a b = ∫ x, Om ‖x 0 - x 1‖ * g a x * g b x := by
    rw [OM, ← eri_eq E (dm ha).1 (dm hb).1 (dm ha).2 (dm hb).2, BB_prod (by fun_prop) (by fun_prop), ← Measure.volume_eq_prod, ← (volume_preserving_finTwoArrow Space).integral_comp']
    --> ⊢ ∫ (x : Fin 2 → Space), orb (a / NO) (MeasurableEquiv.finTwoArrow x).1 * orb (b / NO) (MeasurableEquiv.finTwoArrow x).1 * (orb (a % NO) (MeasurableEquiv.finTwoArrow x).2 * orb (b % NO) (MeasurableEquiv.finTwoArrow x).2) * Om ‖(MeasurableEquiv.finTwoArrow x).1 - (MeasurableEquiv.finTwoArrow x).2‖ = …
    exact ic fun x => by simp [g]; /-> x : Fin 2 → Space  ⊢ orb (a / NO) (x 0) * orb (b / NO) (x 0) * (orb (a % NO) (x 1) * orb (b % NO) (x 1)) * Om ‖x 0 - x 1‖ = Om ‖x 0 - x 1‖ * (orb (a / NO) (x 0) * orb (a % NO) (x 1)) * (orb (b / NO) (x 0) * orb (b % NO) (x 1)) -/ ring
  have key (g : ℕ → Config 2 → ℝ) (O S : Config 2 → ℝ) (tg : ∀ a, Trial (g a)) (wo : Weight O) (ws : Weight S) (h : ∀ᵐ x, ∀ g u : ℝ, 2*(g*u) - O x * g^2 ≤ S x * u^2) :
      2 * dot (NO*NO) y (fun a => ∫ x, g a x * f x) - quad (NO*NO) (fun a b => ∫ x, O x * g a x * g b x) y ≤ ∫ x, S x * f x^2 := by
    have : ∫ x, (2 * ∑ a ∈ range (NO*NO), y a * (g a x * f x) - ∑ a ∈ range (NO*NO), ∑ b ∈ range (NO*NO), (y a * y b) * (O x * g a x * g b x)) ≤ ∫ x, S x * f x^2 := by
      refine integral_mono_ae (by fun_prop) (by fun_prop) (h.mono fun x h => le_of_eq_of_le ?_ (h (∑ a ∈ range (NO*NO), y a * g a x) (f x)))
      --> x : Config 2;  h : ∀ (g u : ℝ), 2 * (g * u) - O x * g ^ 2 ≤ S x * u ^ 2
      --> ⊢ (fun x => …) x = 2 * ((∑ a ∈ range (NO * NO), y a * g a x) * f x) - O x * (∑ a ∈ range (NO * NO), y a * g a x) ^ 2
      simp only [sq, sum_mul, mul_sum]; /-> ⊢ ∑ i ∈ range (NO * NO), 2 * (y i * (g i x * f x)) - … = ∑ i ∈ range (NO * NO), 2 * (y i * g i x * f x) - ∑ x_1 ∈ range (NO * NO), ∑ i ∈ range (NO * NO), O x * (y i * g i x * (y x_1 * g x_1 x)) -/ congr 1 <;> sring
    splitI at this; refine le_of_eq_of_le ?_ this; congr 1; unfold quad; /-> this : (2 * ∑ x ∈ range (NO * NO), y x * ∫ (a : Config 2), g x a * f a) - ∑ x ∈ range (NO * NO), ∑ x_1 ∈ range (NO * NO), y x * y x_1 * ∫ (a : Config 2), O a * g x a * g x_1 a ≤ ∫ (x : Config 2), S x * f x ^ 2  ⊢ ∑ i ∈ range (NO * NO), ∑ j ∈ range (NO * NO), y i * … i j * y j = ∑ x ∈ range (NO * NO), ∑ x_1 ∈ range (NO * NO), y x * y x_1 * ∫ (a : Config 2), O a * g x a * g x_1 a -/ sring
  rw [show quad (NO*NO) OM y = quad (NO*NO) (fun a b => ∫ x, Om ‖x 0 - x 1‖ * g a x * g b x) y from sc fun a ha => sc fun b hb => by rw [q a ha b hb]]
  --> ⊢ … - quad (NO * NO) (fun a b => ∫ (x : Config 2), Om ‖x 0 - x 1‖ * g a x * g b x) y ≤ …
  exact key g _ _ tg wo tw (ae_distinct.mono fun x h => om_le P (norm_sub_pos_iff.2 (h 0 1 (by decide))))
end W
end
end

-- Module Resp
section
noncomputable section
namespace W
open QM Filter Topology
section
variable {V : Type} [AddCommGroup V] [Module ℝ V]
structure PF (B : V →ₗ[ℝ] V →ₗ[ℝ] ℝ) : Prop where
  s : ∀ f g, B f g = B g f
  p : ∀ f, 0 ≤ B f f
theorem PF.cs {B : V →ₗ[ℝ] V →ₗ[ℝ] ℝ} (h : PF B) (f g) : B f g ^2 ≤ B f f * B g g := by
  have := discrim_le_zero (a := B f f) (b := 2 * B f g) (c := B g g) fun t => by
    --> t : ℝ  ⊢ 0 ≤ (B f) f * (t * t) + 2 * (B f) g * t + (B g) g
    have := h.p (t • f + g); simp [h.s g f] at this; /-> this : 0 ≤ t * (t * (B f) f + (B f) g) + (t * (B f) g + (B g) g) -/ linarith
  --> this : discrim ((B f) f) (2 * (B f) g) ((B g) g) ≤ 0
  unfold discrim at this; /-> this : (2 * (B f) g) ^ 2 - 4 * (B f) f * (B g) g ≤ 0 -/ linarith
theorem to0 {a b : ℕ → ℝ} (c : ℝ) (h : ∀ n, a n ^2 ≤ c * b n) (hb : Tendsto b atTop (𝓝 0)) : Tendsto a atTop (𝓝 0) :=
  squeeze_zero_norm (fun n => Real.abs_le_sqrt (h n)) (by simpa using (hb.const_mul c).sqrt)
theorem abstract {I K A B : V →ₗ[ℝ] V →ₗ[ℝ] ℝ} (P : V →ₗ[ℝ] V) (l : V →ₗ[ℝ] ℝ) {x C a : ℝ} (hx : 0 < x) (hI : PF I) (hK : PF K) (hA : PF A) (A6 : ∀ f, A f f ≤ 6 * I f f)
    (PP : ∀ f, P (P f) = f) (PI : ∀ f g, I (P f) (P g) = I f g) (PK : ∀ f g, K (P f) (P g) = K f g) (PA : ∀ f g, B (P f) (P g) = A f g)
    (gap : ∀ f, l f = 0 → 0.0001 * I f f ≤ K f f - x * I f f)
    (main : ∀ ψ f g (v : ℝ), 0 ≤ v → v ≤ 6 → K ψ ψ - x * I ψ ψ ≤ 0 → A ψ ψ = v * I ψ ψ → B ψ ψ = v * I ψ ψ → l f = 0 → l g = 0 →
      2*(A f ψ - v * I f ψ) + 2*(B g ψ - v * I g ψ) ≤ (K f f - x * I f f) + (K g g - x * I g g) + 2*C*I ψ ψ)
    (φ : V) (n1 : I φ φ = 1) (ψ : ℕ → V) (nn : ∀ n, I (ψ n) (ψ n) = 1) (k0 : Tendsto (fun n => K (ψ n) (ψ n)) atTop (𝓝 0))
    (o0 : Tendsto (fun n => I φ (ψ n)) atTop (𝓝 0)) (ha : ∀ n, a ≤ A φ (ψ n)^2) : a ≤ C * K φ φ := by
  have split (ψ : V) : ∃ (u d : V) (s : ℝ), s*s = 1 ∧ P u = s • u ∧ ψ = u + d ∧ I u u = I ψ ψ - I d d ∧ K u u ≤ K ψ ψ ∧ I d d ≤ 10000 * K ψ ψ := by
    obtain ⟨u,d,rfl,hu,hd⟩ : ∃ u d, ψ = u + d ∧ P u = u ∧ P d = -d :=
      ⟨(1/2:ℝ) • (ψ + P ψ), (1/2:ℝ) • (ψ - P ψ), by module, by simp only [map_smul, map_add, PP]; module, by simp only [map_smul, map_sub, PP]; /-> ⊢ (1 / 2) • (P ψ - ψ) = -((1 / 2) • (ψ - P ψ)) -/ module⟩
    --> ⊢ ∃ u_1 d_1 s, s * s = 1 ∧ P u_1 = s • u_1 ∧ u + d = u_1 + d_1 ∧ (I u_1) u_1 = (I (u + d)) (u + d) - (I d_1) d_1 ∧ (K u_1) u_1 ≤ (K (u + d)) (u + d) ∧ (I d_1) d_1 ≤ 10000 * (K (u + d)) (u + d)
    have i : I u d = 0 := by have := PI u d; simp [hu, hd] at this; /-> this : -(I u) d = (I u) d -/ linarith
    have k : K u d = 0 := by have := PK u d; simp [hu, hd] at this; /-> this : -(K u) d = (K u) d -/ linarith
    have i' := (hI.s d u).trans i; have k' := (hK.s d u).trans k
    --> i' : (I d) u = 0;  k' : (K d) u = 0
    have g (f) (h : l f = 0) : I f f ≤ 10000 * K f f := by linarith [gap f h, mul_nonneg hx.le (hI.p f)]
    have ku := hK.p u; have kd := hK.p d
    --> ku : 0 ≤ (K u) u;  kd : 0 ≤ (K d) d
    rcases le_or_gt (I d d) (10000 * K d d) with h | h
    --> h : (I d) d ≤ 10000 * (K d) d
    · exact ⟨u, d, 1, by simp, by simp [hu], rfl, by simp [i,i'], by simpa [k,k'], by simp [k,k']; /-> ⊢ (I d) d ≤ 10000 * ((K u) u + (K d) d) -/ linarith⟩
    --> h : 10000 * (K d) d < (I d) d
    · refine ⟨d, u, -1, by simp, by simp [hd], add_comm _ _, by simp [i,i'], by simpa [k,k'], ?_⟩
      --> ⊢ (I u) u ≤ 10000 * (K (u + d)) (u + d)
      have ne : l d ≠ 0 := fun e => (g d e).not_gt h
      have := g (u - (l u / l d) • d) (by simp [ne])
      --> this : (I (u - (l u / l d) • d)) (u - (l u / l d) • d) ≤ 10000 * (K (u - (l u / l d) • d)) (u - (l u / l d) • d)
      simp [i,i',k,k'] at this ⊢; /-> this : (I u) u + l u / l d * (l u / l d * (I d) d) ≤ 10000 * ((K u) u + l u / l d * (l u / l d * (K d) d))  ⊢ (I u) u ≤ 10000 * ((K u) u + (K d) d) -/ linarith [mul_le_mul_of_nonneg_left h.le (sq_nonneg (l u / l d))]
  choose u d s ss pu e iu ku id using fun n => split (ψ n)
  --> u d : ℕ → V;  s : ℕ → ℝ;  ss : ∀ (n : ℕ), s n * s n = 1;  pu : ∀ (n : ℕ), P (u n) = s n • u n
  --> e : ∀ (n : ℕ), ψ n = u n + d n;  iu : ∀ (n : ℕ), (I (u n)) (u n) = (I (ψ n)) (ψ n) - (I (d n)) (d n)
  --> ku : ∀ (n : ℕ), (K (u n)) (u n) ≤ (K (ψ n)) (ψ n)
  --> id : ∀ (n : ℕ), (I (d n)) (d n) ≤ 10000 * (K (ψ n)) (ψ n)
  have d0 : Tendsto (fun n => I (d n) (d n)) atTop (𝓝 0) := squeeze_zero (fun _ => hI.p _) id (by simpa using k0.const_mul 10000)
  have u1 : Tendsto (fun n => I (u n) (u n)) atTop (𝓝 1) := by simpa [iu, nn] using d0.const_sub 1
  have u0 := squeeze_zero (fun _ => hK.p _) ku k0
  --> u0 : Tendsto (fun x => (K (u x)) (u x)) atTop (𝓝 0)
  have t1 := to0 _ (fun n => hK.cs φ (u n)) u0
  --> t1 : Tendsto (fun n => (K φ) (u n)) atTop (𝓝 0)
  have t2 : Tendsto (fun n => I φ (u n)) atTop (𝓝 0) := by simpa [e] using o0.sub (to0 _ (fun n => hI.cs φ (d n)) d0)
  have t3 := to0 _ (fun n => hA.cs φ (d n)) (squeeze_zero (fun _ => hA.p _) (fun _ => A6 _) (by simpa using d0.const_mul 6))
  --> t3 : Tendsto (fun n => (A φ) (d n)) atTop (𝓝 0)
  have t4 := (u1.const_mul x).sub u0
  --> t4 : Tendsto (fun x_1 => x * (I (u x_1)) (u x_1) - (K (u x_1)) (u x_1)) atTop (𝓝 (x * 1 - 0))
  have lim := ((((u1.const_mul (C * K φ φ)).sqrt.add (t2.abs.const_mul 6)).add t3.abs).pow 2).add ((u1.const_mul (C * K φ φ)).min (tendsto_const_nhds (x := (0:ℝ))))
  --> lim : Tendsto (fun x => (√(C * (K φ) φ * (I (u x)) (u x)) + 6 * |(I φ) (u x)| + |(A φ) (d x)|) ^ 2 + min (C * (K φ) φ * (I (u x)) (u x)) 0) atTop (𝓝 ((√(C * (K φ) φ * 1) + 6 * |0| + |0|) ^ 2 + min (C * (K φ) φ * 1) 0))
  refine (ge_of_tendsto lim ?_).trans (by rcases le_total 0 (C * K φ φ) with h | h <;> simp [h, Real.sqrt_eq_zero_of_nonpos])
  --> ⊢ ∀ᶠ (c : ℕ) in atTop, a ≤ (√(C * (K φ) φ * (I (u c)) (u c)) + 6 * |(I φ) (u c)| + |(A φ) (d c)|) ^ 2 + min (C * (K φ) φ * (I (u c)) (u c)) 0
  filter_upwards [u1.eventually (lt_mem_nhds one_pos), ((t1.sub (t2.const_mul x)).pow 2).eventually_lt (t4.const_mul x) (by simpa using hx.ne')] with n np dis
  --> n : ℕ;  np : 0 < (I (u n)) (u n)
  --> dis : ((K φ) (u n) - x * (I φ) (u n)) ^ 2 < x * (x * (I (u n)) (u n) - (K (u n)) (u n))
  --> ⊢ a ≤ (√(C * (K φ) φ * (I (u n)) (u n)) + 6 * |(I φ) (u n)| + |(A φ) (d n)|) ^ 2 + min (C * (K φ) φ * (I (u n)) (u n)) 0
  have pu := pu n; have ss := ss n; have ha := ha n
  --> pu : P (u n) = s n • u n;  ss : s n * s n = 1;  ha : a ≤ (A φ) (ψ n) ^ 2
  rw [e, map_add] at ha
  --> ha : a ≤ ((A φ) (u n) + (A φ) (d n)) ^ 2
  generalize u n = w at np dis pu ha ⊢; generalize s n = σ at pu ss
  --> w : V;  np : 0 < (I w) w;  dis : ((K φ) w - x * (I φ) w) ^ 2 < x * (x * (I w) w - (K w) w)
  --> ha : a ≤ ((A φ) w + (A φ) (d n)) ^ 2;  σ : ℝ;  pu : P w = σ • w;  ss : σ * σ = 1
  --> ⊢ a ≤ (√(C * (K φ) φ * (I w) w) + 6 * |(I φ) w| + |(A φ) (d n)|) ^ 2 + min (C * (K φ) φ * (I w) w) 0
  have neg : 0 < x * I w w - K w w := (mul_pos_iff_of_pos_left hx).1 ((sq_nonneg _).trans_lt dis)
  have ne : l w ≠ 0 := fun e => by linarith [gap w e]
  obtain ⟨v,hv⟩ : ∃ v, A w w = v * I w w := ⟨_, (div_mul_cancel₀ _ np.ne').symm⟩
  have v0 : 0 ≤ v := (mul_nonneg_iff_of_pos_right np).1 (hv ▸ hA.p w)
  have v6 : v ≤ 6 := le_of_mul_le_mul_right (hv ▸ A6 w) np
  have Q (c t : ℝ) : K (t • φ - c • w) (t • φ - c • w) - x * I (t • φ - c • w) (t • φ - c • w) ≤ t*t * K φ φ := by
    refine le_of_mul_le_mul_left ?_ hx
    --> ⊢ x * ((K (t • φ - c • w)) (t • φ - c • w) - x * (I (t • φ - c • w)) (t • φ - c • w)) ≤ x * (t * t * (K φ) φ)
    simp only [map_sub, map_smul, LinearMap.sub_apply, LinearMap.smul_apply, smul_eq_mul, hK.s w φ, hI.s w φ, n1]
    --> ⊢ x * (t * (t * (K φ) φ - c * (K φ) w) - c * (t * (K φ) w - c * (K w) w) - x * (t * (t * 1 - c * (I φ) w) - c * (t * (I φ) w - c * (I w) w))) ≤ x * (t * t * (K φ) φ)
    linarith [sq_nonneg (t*x + c*(K φ w - x * I φ w)), mul_le_mul_of_nonneg_left dis.le (sq_nonneg c)]
  have pb (f) : B (σ • P f) w = A f w := by rw [← PA, pu]; /-> ⊢ (B (σ • P f)) w = (B (P f)) (σ • w) -/ simp
  have pi (f) : I (σ • P f) w = I f w := by rw [← PI f, pu]; /-> ⊢ (I (σ • P f)) w = (I (P f)) (σ • w) -/ simp
  have s2 : σ • P w = w := by rw [pu, smul_smul, ss, one_smul]
  have D := discrim_le_zero (a := K φ φ) (b := -2*(A φ w - v * I φ w)) (c := C * I w w) fun t => by
    --> t : ℝ  ⊢ 0 ≤ (K φ) φ * (t * t) + -2 * ((A φ) w - v * (I φ) w) * t + C * (I w) w
    obtain ⟨c,hc⟩ : ∃ c : ℝ, l (t • φ - c • w) = 0 := ⟨l (t • φ) / l w, by simp [ne]⟩
    obtain ⟨b,hb⟩ : ∃ c : ℝ, l (σ • P (t • φ - c • w)) = 0 := ⟨l (σ • P (t • φ)) / l w, by rw [map_sub, smul_sub, map_smul P _ w, smul_comm σ _ (P w), s2]; /-> ⊢ l (σ • P (t • φ) - (l (σ • P (t • φ)) / l w) • w) = 0 -/ simp [ne]⟩
    have := main w _ _ v v0 v6 (by linarith) hv (by rw [← hv, ← pb, s2]) hc hb
    --> this : 2 * ((A (t • φ - c • w)) w - v * (I (t • φ - c • w)) w) + 2 * ((B (σ • P (t • φ - b • w))) w - v * (I (σ • P (t • φ - b • w))) w) ≤ (K (t • φ - c • w)) (t • φ - c • w) - x * (I (t • φ - c • w)) (t • φ - c • w) + ((K (σ • P (t • φ - b • w))) (σ • P (t • φ - b • w)) - x * (I (σ • P (t • φ - b • w))) (σ • P (t • φ - b • w))) + 2 * C * (I w) w
    rw [pb, pi] at this
    --> this : … + 2 * ((A (t • φ - b • w)) w - v * (I (t • φ - b • w)) w) ≤ …
    simp only [map_smul _ σ, LinearMap.smul_apply, smul_smul, ss, one_smul, PK, PI] at this
    --> this : … ≤ … + ((K (t • φ - b • w)) (t • φ - b • w) - x * (I (t • φ - b • w)) (t • φ - b • w)) + 2 * C * (I w) w
    have := this.trans (add_le_add (add_le_add (Q c t) (Q b t)) le_rfl)
    --> this : … ≤ t * t * (K φ) φ + t * t * (K φ) φ + 2 * C * (I w) w
    simp [hv] at this; /-> this : 2 * (t * (A φ) w - c * (v * (I w) w) - v * (t * (I φ) w - c * (I w) w)) + 2 * (t * (A φ) w - b * (v * (I w) w) - v * (t * (I φ) w - b * (I w) w)) ≤ … -/ linarith
  --> D : discrim ((K φ) φ) (-2 * ((A φ) w - v * (I φ) w)) (C * (I w) w) ≤ 0
  have D : (A φ w - v * I φ w)^2 ≤ C * K φ φ * I w w := by unfold discrim at D; /-> D : (-2 * ((A φ) w - v * (I φ) w)) ^ 2 - 4 * (K φ) φ * (C * (I w) w) ≤ 0 -/ linarith
  rw [min_eq_right ((sq_nonneg _).trans D), add_zero]
  --> ⊢ a ≤ (√(C * (K φ) φ * (I w) w) + 6 * |(I φ) w| + |(A φ) (d n)|) ^ 2
  have D := abs_le.1 (Real.abs_le_sqrt D)
  --> D : -√(C * (K φ) φ * (I w) w) ≤ (A φ) w - v * (I φ) w ∧ (A φ) w - v * (I φ) w ≤ √(C * (K φ) φ * (I w) w)
  have E := abs_le.1 (show |v * I φ w| ≤ 6 * |I φ w| by rw [abs_mul, abs_of_nonneg v0]; /-> ⊢ v * |(I φ) w| ≤ 6 * |(I φ) w| -/ gcongr)
  --> E : -(6 * |(I φ) w|) ≤ v * (I φ) w ∧ v * (I φ) w ≤ 6 * |(I φ) w|
  exact ha.trans (sq_le_sq' (by linarith [neg_abs_le (A φ (d n))]) (by linarith [le_abs_self (A φ (d n))]))
end
abbrev MOL := molecule 6 3 nuclei
theorem reg : QM.Regular MOL := regular_molecule _ _ _
def TP : Submodule ℝ (Config 6 → ℝ) where
  carrier := {f | Test f ∧ Pauli 3 f}
  zero_mem' := reg.sector.subspace.zero
  add_mem' {f g} a b := by have := reg.sector.subspace.closed 1 f g a b; /-> this : Test (1 • f + g) ∧ MOL.Allowed (1 • f + g)  ⊢ f + g ∈ {f | Test f ∧ Pauli 3 f} -/ rwa [one_smul] at this
  smul_mem' t f a := by have := reg.sector.subspace.closed t f 0 a reg.sector.subspace.zero; /-> this : Test (t • f + 0) ∧ MOL.Allowed (t • f + 0)  ⊢ t • f ∈ {f | Test f ∧ Pauli 3 f} -/ rwa [add_zero] at this
theorem tt (f : TP) : Trial f.1 := f.2.1.trial
def mkB {Q} (h : IsForm (Admits MOL.Allowed) Q) : TP →ₗ[ℝ] TP →ₗ[ℝ] ℝ :=
  have ad (f : TP) : Admits MOL.Allowed f.1 := Test.admits f.2.1 f.2.2
  have a (f g k : TP) : Q f.1 (g+k).1 = Q f.1 g.1 + Q f.1 k.1 := by simpa using h.linear _ (ad f) 1 _ _ (ad g) (ad k)
  have s (t : ℝ) (f g : TP) : Q f.1 (t • g).1 = t • Q f.1 g.1 := by
    have z : Q f.1 0 = 0 := by simpa using a f 0 0
    simpa [z] using h.linear _ (ad f) t _ _ (ad g) (ad 0)
  LinearMap.mk₂ ℝ (fun f g => Q f.1 g.1) (fun f g k => by simp only [h.symm _ _ (ad _) (ad k), a]) (fun t f k => by simp only [h.symm _ _ (ad _) (ad k), s]) a s
def mkW {W : Config 6 → ℝ} (h : Weight W) := mkB (Q := fun f g => ∫ x, W x * (f x * g x))
  ⟨reg.isL2Form.toIsForm.toIsSubspace, fun f g _ _ => ic fun _ => by ring, fun f ⟨_,a,_⟩ t g k ⟨_,b,_⟩ ⟨_,c,_⟩ => (isForm_potential h).linear f a.trial t g k b.trial c.trial⟩
def VW (e : ℝ) (x : Space) := Real.exp (-0.1 * ‖x - !₂[0,0,e]‖^2)
theorem VW_le (e x) : 0 ≤ VW e x ∧ VW e x ≤ 1 := ⟨(Real.exp_pos _).le, Real.exp_le_one_iff.2 (by nlinarith [sq_nonneg ‖x - !₂[0,0,e]‖])⟩
def PW (e : ℝ) (x : Config 6) := ∑ i, VW e (x i)
theorem PW_le (e x) : 0 ≤ PW e x ∧ PW e x ≤ 6 := ⟨Finset.sum_nonneg fun _ _ => (VW_le _ _).1, (Finset.sum_le_sum fun i _ => (VW_le e (x i)).2).trans (by simp)⟩
theorem PW_w (e) : Weight (PW e) := (Slow.of_bounded (by unfold PW VW; fun_prop) 6 fun x => by rw [abs_of_nonneg (PW_le e x).1]; exact (PW_le e x).2).weight
def II (f g : TP) := ∫ x, f.1 x * g.1 x
def WW (e : ℝ) (f g : TP) := ∫ x, PW e x * (f.1 x * g.1 x)
theorem pot_neg (x : Config 6) : MOL.potential (-x) = MOL.potential x := by
  have e (y : Space) (t : ℝ) : ‖-y - !₂[0,0,t]‖ = ‖y - !₂[0,0,-t]‖ := by
    rw [← norm_neg]; congr 1; ext k; /-> k : Fin 3  ⊢ (-(-y - !₂[0, 0, t])).ofLp k = (y - !₂[0, 0, -t]).ofLp k -/ fin_cases k <;> simp [add_comm]
  simp only [molecule, coulomb, nuclei, List.map, List.sum_cons, Pi.neg_apply, neg_sub_neg, e, neg_neg, neg_zero]
  congr 1; refine Finset.sum_congr rfl fun i _ => ?_
  --> i : Fin 6;  x✝ : i ∈ Finset.univ
  --> ⊢ ∑ x_1 < i, 1 / ‖x x_1 - x i‖ - (1 / ‖x i - !₂[0, 0, 2.507]‖ + (4 / ‖x i - !₂[0, 0, 0]‖ + (1 / ‖x i - !₂[0, 0, -2.507]‖ + [].sum))) = ∑ j < i, 1 / ‖x i - x j‖ - (1 / ‖x i - !₂[0, 0, -2.507]‖ + (4 / ‖x i - !₂[0, 0, 0]‖ + (1 / ‖x i - !₂[0, 0, 2.507]‖ + [].sum)))
  simp only [norm_sub_rev _ (x i)]; /-> ⊢ ∑ x_1 < i, 1 / ‖x i - x x_1‖ - … = … -/ ring
theorem int_neg (F : Config 6 → ℝ) : ∫ x, F (-x) = ∫ x, F x := by
  simpa using Measure.integral_comp_smul volume F (-1)
theorem form_neg (f g : Config 6 → ℝ) : form MOL (fun x => f (-x)) (fun x => g (-x)) = form MOL f g := by
  have e (f : Config 6 → ℝ) (v x) : pd v (fun x => f (-x)) x = -pd v f (-x) := by
    simpa [pd] using pd_affine (ContinuousLinearEquiv.neg ℝ) 0 f v x
  rw [form, ← int_neg]; /-> ⊢ ∫ (x : Config 6), ∑ i, ∑ k, pd (unitOf i k) (fun x => f (-x)) (-x) * pd (unitOf i k) (fun x => g (-x)) (-x) / (2 * MOL.mass i) + MOL.potential (-x) * (f (- -x) * g (- -x)) = form MOL f g -/ simp only [e, pot_neg, neg_neg, neg_mul_neg, form]
def PN : TP →ₗ[ℝ] TP where
  toFun f := ⟨fun x => f.1 (-x), ⟨f.2.1.1.comp contDiff_neg, f.2.1.2.comp_homeomorph (Homeomorph.neg _)⟩, fun i j a b x => f.2.2 i j a b (-x)⟩
  map_add' _ _ := rfl
  map_smul' _ _ := rfl
theorem gw_nn (g) : 0 ≤ MOL.groundWeight g := Real.sSup_nonneg' ⟨0, ⟨1, one_pos, fun _ _ _ => sq_nonneg _⟩, le_rfl⟩
theorem response {U C : ℝ} (hU : MOL.groundEnergy < U) (hC : 0 ≤ C) (l : TP →ₗ[ℝ] ℝ)
    (gap : ∀ f, l f = 0 → 0.0001 * II f f ≤ MOL.energy f.1 - U * II f f)
    (main : ∀ (ψ f g : TP) (v : ℝ), 0 ≤ v → v ≤ 6 → MOL.energy ψ.1 - U * II ψ ψ ≤ 0 → WW (-2.507) ψ ψ = v * II ψ ψ → WW 2.507 ψ ψ = v * II ψ ψ → l f = 0 → l g = 0 →
      2*(WW (-2.507) f ψ - v * II f ψ) + 2*(WW 2.507 g ψ - v * II g ψ) ≤ (MOL.energy f.1 - U * II f f) + (MOL.energy g.1 - U * II g g) + 2*C*II ψ ψ) : 0 ≤ quantity ∧ quantity ≤ 2*C := by
  obtain ⟨I, eI⟩ : ∃ I : TP →ₗ[ℝ] TP →ₗ[ℝ] ℝ, ∀ f g, I f g = II f g := ⟨mkW (Weight.const 1), fun f g => ic fun _ => one_mul _⟩
  obtain ⟨K, eK⟩ : ∃ I : TP →ₗ[ℝ] TP →ₗ[ℝ] ℝ, ∀ f g, I f g = form MOL f.1 g.1 - MOL.groundEnergy * II f g := ⟨mkB (reg.isL2Form.shift _), fun _ _ => rfl⟩
  have ex (e) : ∃ I : TP →ₗ[ℝ] TP →ₗ[ℝ] ℝ, ∀ f g, I f g = WW e f g := ⟨mkW (PW_w e), fun _ _ => rfl⟩
  choose A eA using ex
  --> A : ℝ → ↥TP →ₗ[ℝ] ↥TP →ₗ[ℝ] ℝ;  eA : ∀ (e : ℝ) (f g : ↥TP), ((A e) f) g = WW e f g
  have sq' (f : TP) : II f f = ∫ x, f.1 x^2 := by simp only [II, sq]
  have ci (f g) : II f g = II g f := ic fun _ => mul_comm _ _
  have hI : PF I := ⟨fun f g => by rw [eI, eI, ci], fun f => by rw [eI, sq']; /-> f : ↥TP  ⊢ 0 ≤ ∫ (x : Config 6), ↑f x ^ 2 -/ positivity⟩
  have hK : PF K := ⟨fun f g => by rw [eK, eK, ci, form_comm], fun f => by rw [eK, form_self, sq']; /-> f : ↥TP  ⊢ 0 ≤ MOL.energy ↑f - MOL.groundEnergy * ∫ (x : Config 6), ↑f x ^ 2 -/ exact sub_nonneg.2 (reg.le_groundEnergy_iff.1 le_rfl _ f.2.1 f.2.2)⟩
  have ge := reg.le_groundEnergy_iff_states.1 le_rfl
  --> ge : ∀ (ψ : (Fin 6 → Space) → ℝ), MOL.IsState ψ → MOL.groundEnergy ≤ MOL.energy ψ
  have PI (f g) : II (PN f) (PN g) = II f g := int_neg fun x => f.1 x * g.1 x
  refine ⟨mul_nonneg two_pos.le (Real.sSup_nonneg ?_), mul_le_mul_of_nonneg_left (Real.sSup_le ?_ hC) two_pos.le⟩ <;> rintro _ ⟨φ, ⟨st, z⟩, rfl⟩ <;> have k0 := sub_nonneg.2 (ge φ st) <;> simp only [add_zero]
  --> φ : (Fin 6 → Space) → ℝ;  st : (molecule 6 3 nuclei).IsState φ
  --> z : (molecule 6 3 nuclei).groundWeight φ = 0;  k0 : 0 ≤ MOL.energy φ - MOL.groundEnergy
  --> ⊢ 0 ≤ (molecule 6 3 nuclei).groundWeight (probe * φ) / ((molecule 6 3 nuclei).energy φ - (molecule 6 3 nuclei).groundEnergy)
  · exact div_nonneg (gw_nn _) k0
  --> φ : (Fin 6 → Space) → ℝ;  st : (molecule 6 3 nuclei).IsState φ
  --> z : (molecule 6 3 nuclei).groundWeight φ = 0;  k0 : 0 ≤ MOL.energy φ - MOL.groundEnergy
  --> ⊢ (molecule 6 3 nuclei).groundWeight (probe * φ) / ((molecule 6 3 nuclei).energy φ - (molecule 6 3 nuclei).groundEnergy) ≤ C
  refine div_le_of_le_mul₀ k0 hC (Real.sSup_le ?_ (mul_nonneg hC k0))
  --> ⊢ ∀ x ∈ {a | ∃ ε > 0, ∀ (ψ : (Fin 6 → Space) → ℝ), (molecule 6 3 nuclei).IsState ψ → (molecule 6 3 nuclei).energy ψ ≤ (molecule 6 3 nuclei).groundEnergy + ε → a ≤ (fun ψ => (∫ (x : Fin 6 → Space), (probe * φ) x * ψ x) ^ 2) ψ}, x ≤ C * …
  rintro a ⟨ε, hε, ha⟩
  --> a ε : ℝ;  hε : ε > 0
  --> ha : ∀ (ψ : (Fin 6 → Space) → ℝ), (molecule 6 3 nuclei).IsState ψ → (molecule 6 3 nuclei).energy ψ ≤ (molecule 6 3 nuclei).groundEnergy + ε → a ≤ (fun ψ => (∫ (x : Fin 6 → Space), (probe * φ) x * ψ x) ^ 2) ψ
  --> ⊢ a ≤ C * ((molecule 6 3 nuclei).energy φ - (molecule 6 3 nuclei).groundEnergy)
  let mk {f} (h : MOL.IsState f) : TP := ⟨f, ⟨h.1, h.2.1⟩, h.2.2.1⟩
  have n1 {f} (h : MOL.IsState f) : I (mk h) (mk h) = 1 := by rw [eI, sq']; /-> ⊢ ∫ (x : Config 6), ↑(mk h) x ^ 2 = 1 -/ exact h.2.2.2
  have k1 {f} (h : MOL.IsState f) : K (mk h) (mk h) = MOL.energy f - MOL.groundEnergy := by rw [eK, ← eI, n1 h, form_self, mul_one]
  have S (n : ℕ) : ∃ ψ, MOL.IsState ψ ∧ MOL.energy ψ ≤ MOL.groundEnergy + min ε (1/(n+1)) ∧ (∫ x, φ x * ψ x)^2 < 1/(n+1) := by
    by_contra! h
    --> h : ∀ (ψ : (Fin 6 → Space) → ℝ), MOL.IsState ψ → MOL.energy ψ ≤ MOL.groundEnergy + min ε (1 / (↑n + 1)) → 1 / (↑n + 1) ≤ (∫ (x : Fin 6 → Space), φ x * ψ x) ^ 2
    --> ⊢ False
    refine (show MOL.groundWeight φ < 1/(n+1) by rw [z]; positivity).not_ge (le_csSup ⟨1, ?_⟩ ⟨_, by positivity, h⟩)
    --> ⊢ 1 ∈ upperBounds {a | ∃ ε > 0, ∀ (ψ : (Fin 6 → Space) → ℝ), MOL.IsState ψ → MOL.energy ψ ≤ MOL.groundEnergy + ε → a ≤ (fun ψ => (∫ (x : Fin 6 → Space), φ x * ψ x) ^ 2) ψ}
    rintro b ⟨δ, hδ, hb⟩
    --> b δ : ℝ;  hδ : δ > 0
    --> hb : ∀ (ψ : (Fin 6 → Space) → ℝ), MOL.IsState ψ → MOL.energy ψ ≤ MOL.groundEnergy + δ → b ≤ (fun ψ => (∫ (x : Fin 6 → Space), φ x * ψ x) ^ 2) ψ
    --> ⊢ b ≤ 1
    have := reg.neBot
    --> this : (nearGround MOL).NeBot
    obtain ⟨ψ, p, q⟩ := (nearGround_state (S := MOL) (lt_add_of_pos_right _ hδ)).exists
    --> ψ : (Fin 6 → Space) → ℝ;  p : MOL.IsState ψ;  q : MOL.energy ψ < MOL.groundEnergy + δ
    have := hI.cs (mk st) (mk p); rw [n1 st, n1 p, eI, mul_one] at this
    --> this : II (mk st) (mk p) ^ 2 ≤ 1
    exact (hb ψ p q.le).trans this
  choose ψ p q r using S
  --> ψ : ℕ → (Fin 6 → Space) → ℝ;  p : ∀ (n : ℕ), MOL.IsState (ψ n)
  --> q : ∀ (n : ℕ), MOL.energy (ψ n) ≤ MOL.groundEnergy + min ε (1 / (↑n + 1))
  --> r : ∀ (n : ℕ), (∫ (x : Fin 6 → Space), φ x * ψ n x) ^ 2 < 1 / (↑n + 1)
  have t0 := tendsto_one_div_add_atTop_nhds_zero_nat (𝕜 := ℝ)
  --> t0 : Tendsto (fun n => 1 / (↑n + 1)) atTop (𝓝 0)
  rw [← k1 st]
  --> ⊢ a ≤ C * (K (mk st)) (mk st)
  have eU (f) : K f f - (U - MOL.groundEnergy) * I f f = MOL.energy f.1 - U * II f f := by rw [eK, eI, form_self]; /-> ⊢ MOL.energy ↑f - MOL.groundEnergy * II f f - (U - MOL.groundEnergy) * II f f = MOL.energy ↑f - U * II f f -/ ring
  refine abstract (A := A (-2.507)) (B := A 2.507) PN l (sub_pos.2 hU) hI hK ⟨fun f g => by rw [eA, eA]; exact ic fun _ => by ring, fun f => by rw [eA]; /-> f : ↥TP  ⊢ 0 ≤ WW (-2.507) f f -/ exact integral_nonneg fun x => mul_nonneg (PW_le _ _).1 (mul_self_nonneg _)⟩
    (fun f => ?_) (fun f => by ext x; exact congrArg f.1 (neg_neg x)) (by simp only [eI, PI, implies_true]) (fun f g => by rw [eK, eK, PI, ← form_neg f.1]; rfl) (fun f g => ?_)
    (by simp only [eU]; simpa only [eI] using gap) (by simp only [eU]; simpa only [eI, eA] using main) (mk st) (n1 st) (fun n => mk (p n)) (fun n => n1 (p n))
    (squeeze_zero (fun _ => hK.p _) (fun n => by rw [k1 (p n)]; linarith [q n, min_le_right ε (1/(n+1))]) t0) (to0 1 (fun n => by rw [eI, one_mul]; exact (r n).le) t0) fun n => ?_
  --> f : ↥TP  ⊢ ((A (-2.507)) f) f ≤ 6 * (I f) f
  · rw [eA, eI, II, ← integral_const_mul]; have := tt f; have := PW_w (-2.507)
    --> this✝ : Trial ↑f;  this : Weight (PW (-2.507))
    --> ⊢ WW (-2.507) f f ≤ ∫ (a : Config 6), 6 * (↑f a * ↑f a)
    exact integral_mono (by fun_prop) (by fun_prop) fun x => mul_le_mul_of_nonneg_right (PW_le _ _).2 (mul_self_nonneg _)
  --> f g : ↥TP  ⊢ ((A 2.507) (PN f)) (PN g) = ((A (-2.507)) f) g
  · rw [eA, eA, WW, WW, ← int_neg fun x => PW (-2.507) x * _]; refine ic fun x => ?_; congr 1
    --> x : Config 6  ⊢ PW 2.507 x = PW (-2.507) (-x)
    refine Finset.sum_congr rfl fun i _ => ?_
    --> i : Fin 6;  x✝ : i ∈ Finset.univ  ⊢ VW 2.507 (x i) = VW (-2.507) ((-x) i)
    unfold VW; rw [← norm_neg]; congr 4; ext k; fin_cases k <;> simp; /-> ⊢ 2.507 - (x i).ofLp 2 = -(x i).ofLp 2 + 2.507 -/ ring
  --> n : ℕ  ⊢ a ≤ ((A (-2.507)) (mk st)) (mk ⋯) ^ 2
  · refine (ha _ (p n) ((q n).trans (by gcongr; exact min_le_left _ _))).trans_eq ?_
    --> ⊢ (fun ψ => (∫ (x : Fin 6 → Space), (probe * φ) x * ψ x) ^ 2) (ψ n) = ((A (-2.507)) (mk st)) (mk ⋯) ^ 2
    rw [eA]; /-> ⊢ (fun ψ => (∫ (x : Fin 6 → Space), (probe * φ) x * ψ x) ^ 2) (ψ n) = WW (-2.507) (mk st) (mk ⋯) ^ 2 -/ exact congrArg (·^2) (ic fun x => mul_assoc _ _ _)
end W
end
end

-- Module Last
def Last.Facts : Prop :=
  (((0 : ℕ) < (Numerics.«nsl»)) ∧ (((Numerics.«vsl» (0 : ℕ)) = (0 : ℝ)) ∧ (((Numerics.«vsl» (Numerics.«nsl»)) = (6 : ℝ)) ∧ ((0 : ℝ) ≤ (Numerics.«CB»))))) ∧
  (∀ «k» : ℕ, «k» < (Numerics.«nsl») → (∀ «e» : ℕ, «e» < (2 : ℕ) → (((0 : ℝ) ≤ (Numerics.«fkp» «k»)) ∧ ((∀ «a» : ℕ, «a» < (2 : ℕ) → (∀ «b» : ℕ, «b» < (2 : ℕ) → (Numerics.psd (6 : ℕ) fun «i» «j» : ℕ => (Numerics.«fsix» «k» «e» ((Nat.cast «a» : ℝ)) ((Nat.cast «b» : ℝ)) «i» «j»)))) ∧ ((Numerics.psd ((2 : ℕ) * (Numerics.«NO»)) fun «a» «b» : ℕ => (Numerics.«fP» «k» «e» («a» / (Numerics.«NO»)) («a» % (Numerics.«NO»)) («b» / (Numerics.«NO»)) («b» % (Numerics.«NO»)))) ∧ (∀ «a» : ℕ, «a» < (2 : ℕ) → (Numerics.psd (2 : ℕ) fun «s» «t» : ℕ => (Numerics.«fQ» «k» «e» (Numerics.«vsl» («k» + «a»)) «s» «t»)))))))) ∧
  True
section
noncomputable section
namespace W
open QM Numerics Finset Fock
local notation "⟪" x ", " y "⟫" => inner ℝ x y
theorem imul {f g : Config 6 → ℝ} (a : Rapid f) (b : Rapid g) : Integrable fun x => f x * g x := by fun_prop
theorem orb_r (p) : Rapid (orb p) := (orb_t p).rapid
def CR (O : Orb.Facts) : Car NO := car orb orb_r fun _ a _ b => orb_on O a b
def em : TP →ₗ[ℝ] Fock := by
  have key (t : ℝ) (f g : TP) : embed 3 (t • f + g).1 = t • embed 3 f.1 + embed 3 g.1 := by
    unfold embed; rw [smul_comm t, ← smul_add]; congr 1; ext n z
    --> n : ℕ;  z : Fin n → FockSpace.Label × Space
    --> ⊢ (FockSpace.place 3 ↑(t • f + g)).part n z = FockSpace.Vec.part (t • FockSpace.place 3 ↑f + FockSpace.place 3 ↑g) n z
    change _ = t * (FockSpace.place 3 f.1).part n z + (FockSpace.place 3 g.1).part n z
    --> ⊢ … = t * (FockSpace.place 3 ↑f).part n z + (FockSpace.place 3 ↑g).part n z
    simp only [FockSpace.part_place (FockSpace.tame (tt _).rapid)]
    --> ⊢ Pi.single 6 (FockSpace.alt (FockSpace.withSpin 3 ↑(t • f + g))) n z = t * Pi.single 6 (FockSpace.alt (FockSpace.withSpin 3 ↑f)) n z + Pi.single 6 (FockSpace.alt (FockSpace.withSpin 3 ↑g)) n z
    rcases ne_or_eq n 6 with h | rfl
    --> h : n ≠ 6
    · simp [h]
    --> z : Fin 6 → FockSpace.Label × Space  ⊢ Pi.single 6 … 6 z = t * Pi.single 6 … 6 z + Pi.single 6 … 6 z
    simp only [Pi.single_eq_same, FockSpace.alt, mul_sum, ← sum_add_distrib]; refine sum_congr rfl fun _ _ => ?_
    --> x✝¹ : Equiv.Perm (Fin 6);  x✝ : x✝¹ ∈ univ
    --> ⊢ FockSpace.parity x✝¹ * FockSpace.withSpin 3 (↑(t • f + g)) (z ∘ ⇑x✝¹) = t * (FockSpace.parity x✝¹ * FockSpace.withSpin 3 (↑f) (z ∘ ⇑x✝¹)) + FockSpace.parity x✝¹ * FockSpace.withSpin 3 (↑g) (z ∘ ⇑x✝¹)
    simp only [FockSpace.withSpin, FockSpace.tag, Submodule.coe_add, Submodule.coe_smul, Pi.add_apply, Pi.smul_apply, smul_eq_mul]; /-> ⊢ FockSpace.parity x✝¹ * ((if Prod.fst ∘ z ∘ ⇑x✝¹ = FockSpace.labels 3 then 1 else 0) * (t * ↑f (Prod.snd ∘ z ∘ ⇑x✝¹) + ↑g (Prod.snd ∘ z ∘ ⇑x✝¹))) = t * (FockSpace.parity x✝¹ * ((if Prod.fst ∘ z ∘ ⇑x✝¹ = FockSpace.labels 3 then 1 else 0) * ↑f (Prod.snd ∘ z ∘ ⇑x✝¹))) + FockSpace.parity x✝¹ * ((if Prod.fst ∘ z ∘ ⇑x✝¹ = FockSpace.labels 3 then 1 else 0) * ↑g (Prod.snd ∘ z ∘ ⇑x✝¹)) -/ ring
  have z : embed 3 (0 : TP).1 = 0 := by simpa using key 1 0 0
  exact ⟨⟨fun f => embed 3 f.1, fun f g => by simpa using key 1 f g⟩, fun t f => by have := key t f 0; /-> t : ℝ;  f : ↥TP;  this : embed 3 ↑(t • f + 0) = t • embed 3 ↑f + embed 3 ↑0  ⊢ { toFun := fun f => embed 3 ↑f, map_add' := ⋯ }.toFun (t • f) = (RingHom.id ℝ) t • { toFun := fun f => embed 3 ↑f, map_add' := ⋯ }.toFun f -/ rwa [z, add_zero, add_zero] at this⟩
theorem em_eq (f) : em f = embed 3 f.1 := rfl
theorem em_in (f g) : ⟪em f, em g⟫ = II f g := inner_embed f.2.2 (tt f).rapid (tt g).rapid
theorem II_comm (f g) : II f g = II g f := ic fun _ => mul_comm _ _
def lam (O : Orb.Facts) : TP →ₗ[ℝ] ℝ := (⟨⟨fun u : Fock => u.part 0 default, fun _ _ => rfl⟩, fun _ _ => rfl⟩ : Fock →ₗ[ℝ] ℝ) ∘ₗ (CR O).kill Car.occ ∘ₗ em
theorem lam_kill (O f) (h : lam O f = 0) : (CR O).kill Car.occ (em f) = 0 := by
  have K (l : List (ℕ × ℕ)) : ∀ (u : Fock) n, u.part (n + l.length) = 0 → ((CR O).kill l u).part n = 0 := by
    induction l with
    --> ⊢ ∀ (u : Fock) (n : ℕ), FockSpace.Vec.part u (n + [].length) = 0 → FockSpace.Vec.part (((CR O).kill []) u) n = 0
    | nil => exact fun _ _ h => h
    | cons i l ih =>
      --> i : ℕ × ℕ
      --> ih : ∀ (u : Fock) (n : ℕ), FockSpace.Vec.part u (n + l.length) = 0 → FockSpace.Vec.part (((CR O).kill l) u) n = 0
      --> ⊢ ∀ (u : Fock) (n : ℕ), FockSpace.Vec.part u (n + (i :: l).length) = 0 → FockSpace.Vec.part (((CR O).kill (i :: l)) u) n = 0
      refine fun u n h => ih _ n ((FockSpace.part_remove _ (FockSpace.tame_orbital _ (orb_r _))).trans ?_)
      --> u : Fock;  n : ℕ;  h : FockSpace.Vec.part u (n + (i :: l).length) = 0
      --> ⊢ FockSpace.lower (FockSpace.tag { spin := i.2, copy := 0 } (orb i.1)) (FockSpace.Vec.part u (n + l.length + 1)) = 0
      have h : u.part (n + l.length + 1) = 0 := h
      ext z; /-> z : Fin (n + l.length) → FockSpace.Label × Space  ⊢ FockSpace.lower … … z = 0 z -/ simp [h, FockSpace.lower]
  ext n z; cases n with
  --> z : Fin 0 → FockSpace.Label × Space
  --> ⊢ FockSpace.Vec.part (((CR O).kill Car.occ) (em f)) 0 z = FockSpace.Vec.part 0 0 z
  | zero => rw [Subsingleton.elim z default]; /-> ⊢ FockSpace.Vec.part (((CR O).kill Car.occ) (em f)) 0 default = FockSpace.Vec.part 0 0 default -/ exact h
  | succ n =>
    --> n : ℕ;  z : Fin (n + 1) → FockSpace.Label × Space
    --> ⊢ FockSpace.Vec.part (((CR O).kill Car.occ) (em f)) (n + 1) z = FockSpace.Vec.part 0 (n + 1) z
    refine congrFun (K _ _ _ ?_) z
    --> ⊢ FockSpace.Vec.part (em f) (n + 1 + Car.occ.length) = 0
    ext z; change _ * (FockSpace.place 3 f.1).part _ z = 0
    --> z : Fin (n + 1 + Car.occ.length) → FockSpace.Label × Space
    --> ⊢ (√(FockSpace.symmetries 6 3))⁻¹ * (FockSpace.place 3 ↑f).part (n + 1 + Car.occ.length) z = 0
    rw [FockSpace.part_place (FockSpace.tame (tt _).rapid), Pi.single_eq_of_ne (by simp [Car.occ])]; /-> ⊢ (√(FockSpace.symmetries 6 3))⁻¹ * 0 z = 0 -/ simp
theorem em_N (O f) : (CR O).N (em f) = (6:ℝ) • em f := by
  simp [CR, car, em_eq, number_embed _ (tt f).rapid measurable_const fun _ => le_refl |(1:ℝ)|, card_spin (show 3 ≤ 6 by omega), embed_smul (tt f).rapid, spinCount]; /-> ⊢ 3 • embed 3 ↑f + 3 • embed 3 ↑f = 6 • embed 3 ↑f -/ module
theorem g_hop (O) (f g : TP) (p q) : (CR O).g (em f) (em g) p q = ∑ i, ∫ x, f.1 x * FockSpace.hop i (orb p) (orb q) g.1 x := by
  rw [sum_by_spin 3]; refine sc fun s _ => ?_
  --> s : ℕ;  x✝ : s < 2  ⊢ ⟪((CR O).a s p) (em f), ((CR O).a s q) (em g)⟫ = ∑ i with spin 3 i = s, …
  change ⟪destroy s (orb p) (embed 3 f.1), destroy s (orb q) (embed 3 g.1)⟫ = _
  --> ⊢ ⟪(destroy s (orb p)) (embed 3 ↑f), (destroy s (orb q)) (embed 3 ↑g)⟫ = …
  rw [inner_destroy, create_destroy_embed _ (tt g).rapid (orb_r _) (orb_r _), inner_embed f.2.2 (tt f).rapid (by have := tt g; /-> this : Trial ↑g  ⊢ Rapid (excite 3 s (orb p) (orb q) ↑g) -/ fun_prop),
    ← integral_finsetSum _ fun i _ => imul (tt f).rapid (FockSpace.rapid_hop i (orb_r _) (orb_r _) (tt g).rapid)]
  --> ⊢ ∫ (x : Config 6), ↑f x * excite 3 s (orb p) (orb q) (↑g) x = ∫ (a : Config 6), ∑ i with spin 3 i = s, ↑f a * FockSpace.hop i (orb p) (orb q) (↑g) a
  exact ic fun x => mul_sum _ _ _
theorem VV_eq {w} (h : w < 2) : VV w = VW (ve w) := by ext x; /-> x : Space  ⊢ VV w x = VW (ve w) x -/ simp [VV, gs, vg, h, VW, ax, show w ≠ 5 by omega]
theorem WW_eq {w} (h : w < 2) (f g : TP) : WW (ve w) f g = ∑ i, ∫ x, VV w (x i) * (f.1 x * g.1 x) := by
  simp only [WW, PW, ← VV_eq h, sum_mul]; have := tt f; have := tt g; /-> this✝ : Trial ↑f;  this : Trial ↑g  ⊢ ∫ (x : Config 6), ∑ i, VV w (x i) * (↑f x * ↑g x) = ∑ i, ∫ (x : Config 6), VV w (x i) * (↑f x * ↑g x) -/ splitI
def LF (q : Fin 6 → Config 6 → ℝ) (Q : ℝ) := (∀ i, Integrable (q i) (Slice.one i).rest) ∧ ∑ i, ∫ x, q i x ∂(Slice.one i).rest = Q
theorem LF.add {q r Q R} (a : LF q Q) (b : LF r R) : LF (fun i x => q i x + r i x) (Q+R) := ⟨fun i => (a.1 i).add (b.1 i), by simp only [integral_add (a.1 _) (b.1 _), sum_add_distrib, a.2, b.2]⟩
theorem LF.mul {q Q} (a : LF q Q) (c : ℝ) : LF (fun i x => c * q i x) (c*Q) := ⟨fun i => (a.1 i).const_mul c, by simp only [integral_const_mul, ← mul_sum, a.2]⟩
theorem LF.sum {q : ℕ → _} {Q : ℕ → ℝ} {n} (a : ∀ k < n, LF (q k) (Q k)) : LF (fun i x => ∑ k ∈ range n, q k i x) (∑ k ∈ range n, Q k) := by
  induction n with
  --> a : ∀ k < 0, LF (q k) (Q k)  ⊢ LF (fun i x => ∑ k ∈ range 0, q k i x) (∑ k ∈ range 0, Q k)
  | zero => simp [LF]
  --> ih : (∀ k < n, LF (q k) (Q k)) → LF (fun i x => ∑ k ∈ range n, q k i x) (∑ k ∈ range n, Q k)
  --> a : ∀ k < n + 1, LF (q k) (Q k)
  --> ⊢ LF (fun i x => ∑ k ∈ range (n + 1), q k i x) (∑ k ∈ range (n + 1), Q k)
  | succ n ih => simp only [sum_range_succ]; /-> ⊢ LF (fun i x => ∑ k ∈ range n, q k i x + q n i x) (∑ k ∈ range n, Q k + Q n) -/ exact (ih fun k _ => a k (by omega)).add (a n (by omega))
theorem LF.of {G : Fin 6 → Config 6 → ℝ} (h : ∀ i, Integrable (G i)) : LF (fun i x => ∫ y, G i (Function.update x i y)) (∑ i, ∫ x, G i x) :=
  ⟨fun i => by simpa using ((Slice.one i).fubini (h i)).1, sum_congr rfl fun i _ => by simpa using ((Slice.one i).fubini (h i)).2⟩
def cut (f : TP) (i : Fin 6) (x : Config 6) (y : Space) := f.1 (Function.update x i y)
def co (f : Space → ℝ) (p : ℕ) := ∫ y, orb p y * f y
theorem cut_t (f i x) : Trial (cut f i x) := by have := ((Slice.one i).test f.2.1 x).trial; simp at this; /-> this : Trial fun y => ↑f (Function.update x i y) -/ exact this
theorem LF0 (f g) : LF (fun i x => ∫ y, cut f i x y * cut g i x y) (6 * II f g) := by
  simpa [cut, II] using LF.of (G := fun _ x => f.1 x * g.1 x) fun _ => imul (tt f).rapid (tt g).rapid
theorem LF1 {w} (h : w < 2) (f g) : LF (fun i x => ∫ y, VV w y * cut f i x y * cut g i x y) (WW (ve w) f g) := by
  simpa [cut, WW_eq h, mul_assoc] using LF.of (G := fun i x => VV w (x i) * (f.1 x * g.1 x)) fun _ => by have := tt f; have := tt g; /-> x✝ : Fin 6;  this✝ : Trial ↑f;  this : Trial ↑g  ⊢ Integrable (fun x => VV w (x x✝) * (↑f x * ↑g x)) volume -/ fun_prop
theorem LF2 (O f g p q) : LF (fun i x => co (cut f i x) p * co (cut g i x) q) ((CR O).g (em f) (em g) p q) := by
  have := LF.of (G := fun i x => f.1 x * FockSpace.hop i (orb p) (orb q) g.1 x) fun i => imul (tt f).rapid (FockSpace.rapid_hop i (orb_r _) (orb_r _) (tt g).rapid)
  --> this : LF (fun i x => ∫ (y : Space), ↑f (Function.update x i y) * FockSpace.hop i (orb p) (orb q) (↑g) (Function.update x i y)) (∑ i, ∫ (x : Config 6), ↑f x * FockSpace.hop i (orb p) (orb q) (↑g) x)
  rw [g_hop]; convert this using 3
  --> x✝¹ : Fin 6;  x✝ : Config 6
  --> ⊢ co (cut f x✝¹ x✝) p * co (cut g x✝¹ x✝) q = ∫ (y : Space), ↑f (Function.update x✝ x✝¹ y) * FockSpace.hop x✝¹ (orb p) (orb q) (↑g) (Function.update x✝ x✝¹ y)
  rw [co, ← integral_mul_const]; refine ic fun y => ?_
  --> y : Space  ⊢ orb p y * cut f x✝¹ x✝ y * co (cut g x✝¹ x✝) q = …
  simp [FockSpace.hop, co, cut]; /-> ⊢ orb p y * ↑f (Function.update x✝ x✝¹ y) * ∫ (y : Space), orb q y * ↑g (Function.update x✝ x✝¹ y) = ↑f (Function.update x✝ x✝¹ y) * (orb p y * ∫ (y : Space), orb q y * ↑g (Function.update x✝ x✝¹ y)) -/ ring
def PJ (f : Space → ℝ) (x : Space) := ∑ p ∈ range NO, co f p * orb p x
@[fun_prop] theorem PJ_t (f) : Trial (PJ f) := by unfold PJ; /-> ⊢ Trial fun x => ∑ p ∈ range NO, co f p * orb p x -/ fun_prop
def QJ (f : Space → ℝ) (x : Space) := f x - PJ f x
theorem QJ_t {f} (h : Trial f) : Trial (QJ f) := h.sub (PJ_t f)
theorem PJ_in (f) {g} (h : Trial g) : ∫ x, PJ f x * g x = dot NO (co f) (co g) := by simp only [PJ, sum_mul, mul_assoc]; splitI; /-> ⊢ ∑ x ∈ range NO, co f x * ∫ (a : Space), orb x a * g a = dot NO (co f) (co g) -/ rfl
theorem QJ_or (O : Orb.Facts) (f) {g} (h : Trial g) : ∫ x, PJ f x * QJ g x = 0 := by
  rw [PJ_in _ (QJ_t h)]; refine sum_eq_zero fun p hp => mul_eq_zero_of_right _ ?_
  --> p : ℕ;  hp : p ∈ range NO  ⊢ co (QJ g) p = 0
  have hp := mem_range.1 hp
  --> hp : p < NO
  simp only [co, QJ, mul_sub]; splitI
  --> ⊢ (∫ (a : Space), orb p a * g a) - ∫ (a : Space), orb p a * PJ g a = 0
  simp only [mul_comm _ (PJ _ _)]; /-> ⊢ (∫ (a : Space), orb p a * g a) - ∫ (a : Space), PJ g a * orb p a = 0 -/ rw [PJ_in _ (orb_t p), dot, sc fun q hq => by rw [mul_comm, co, orb_on O hq hp], sum_kd' hp, co, sub_self]
theorem QJ_in (O : Orb.Facts) {f g} (a : Trial f) (h : Trial g) : ∫ x, QJ f x * QJ g x = ∫ x, f x * QJ g x := by
  have := QJ_or O f h; have t := QJ_t h; generalize QJ g = k at *
  --> k : Space → ℝ;  this : ∫ (x : Space), PJ f x * k x = 0;  t : Trial k
  --> ⊢ ∫ (x : Space), QJ f x * k x = ∫ (x : Space), f x * k x
  simp only [QJ, sub_mul]; splitI; /-> ⊢ (∫ (a : Space), f a * k a) - ∫ (a : Space), PJ f a * k a = ∫ (x : Space), f x * k x -/ linarith
theorem QJ_QJ (O : Orb.Facts) {f g} (a : Trial f) (h : Trial g) : ∫ x, QJ f x * QJ g x = (∫ x, f x * g x) - dot NO (co f) (co g) := by
  rw [QJ_in O a h]; simp only [QJ, mul_sub, mul_comm _ (PJ _ _)]; splitI; /-> ⊢ (∫ (a : Space), f a * g a) - ∫ (a : Space), PJ g a * f a = (∫ (x : Space), f x * g x) - dot NO (co f) (co g) -/ rw [PJ_in _ a, dot_comm]
def VP (w : ℕ) (f : Space → ℝ) (x : Space) := VV w x * PJ f x
theorem VP_t (w f) : Trial (VP w f) := by unfold VP; /-> ⊢ Trial fun x => VV w x * PJ f x -/ fun_prop
theorem VP_co (w f q) : co (VP w f) q = ∑ p ∈ range NO, co f p * oV w p q := by
  rw [co, ic (g := fun x => ∑ p ∈ range NO, co f p * (VV w x * orb p x * orb q x)) fun x => by simp only [VP, PJ, mul_sum]; /-> x : Space  ⊢ ∑ i ∈ range NO, orb q x * (VV w x * (co f i * orb i x)) = ∑ p ∈ range NO, co f p * (VV w x * orb p x * orb q x) -/ sring]
  --> ⊢ ∫ (x : Space), ∑ p ∈ range NO, co f p * (VV w x * orb p x * orb q x) ∂volume = ∑ p ∈ range NO, co f p * oV w p q
  splitI; /-> ⊢ ∑ x ∈ range NO, co f x * ∫ (a : Space), VV w a * orb x a * orb q a ∂volume = ∑ p ∈ range NO, co f p * oV w p q -/ simp only [oV_eq]
def BL (A : ℕ → ℕ → ℝ) (f g : Space → ℝ) := S2 NO fun p q => A p q * (co f p * co g q)
theorem VP_in (w f g) : ∫ x, VP w f x * PJ g x = BL (oV w) f g := by
  rw [ic fun _ => mul_comm _ _, PJ_in _ (VP_t _ _)]; simp only [dot, VP_co, mul_sum, BL, S2]; rw [sum_comm]; /-> ⊢ ∑ y ∈ range NO, ∑ x ∈ range NO, co g x * (co f y * oV w y x) = ∑ x ∈ range NO, ∑ x_1 ∈ range NO, oV w x x_1 * (co f x * co g x_1) -/ sring
theorem RR_in (O : Orb.Facts) {w v} (a : w < 2) (b : v < 2) (f g) : ∫ x, QJ (VP w f) x * QJ (VP v g) x = BL (SG w v) f g := by
  have e (x) : VV w x * VV v x = (if w = v then 1 else Real.exp (-0.2*2.507^2)) * VV (2+w+v) x := by
    rw [← Real.exp_zero, ← apply_ite Real.exp]; simp only [VV, gs, ← Real.exp_add, nsq]; congr 1
    --> ⊢ -vg w * ((x - ax (ve w)).ofLp 0 ^ 2 + (x - ax (ve w)).ofLp 1 ^ 2 + (x - ax (ve w)).ofLp 2 ^ 2) + -vg v * ((x - ax (ve v)).ofLp 0 ^ 2 + (x - ax (ve v)).ofLp 1 ^ 2 + (x - ax (ve v)).ofLp 2 ^ 2) = (if w = v then 0 else -0.2 * 2.507 ^ 2) + -vg (2 + w + v) * ((x - ax (ve (2 + w + v))).ofLp 0 ^ 2 + (x - ax (ve (2 + w + v))).ofLp 1 ^ 2 + (x - ax (ve (2 + w + v))).ofLp 2 ^ 2)
    interval_cases w <;> interval_cases v <;> simp [vg, ve, ax] <;> norm_num <;> ring
  rw [QJ_QJ O (VP_t _ _) (VP_t _ _), ic (g := fun x => (if w = v then 1 else Real.exp (-0.2*2.507^2)) * (VP (2+w+v) f x * PJ g x)) fun x => by unfold VP; rw [mul_mul_mul_comm, e]; ring, integral_const_mul, VP_in]
  --> ⊢ (if w = v then 1 else Real.exp (-0.2 * 2.507 ^ 2)) * BL (oV (2 + w + v)) f g - dot NO (co (VP w f)) (co (VP v g)) = BL (SG w v) f g
  simp only [BL, SG, sub_mul, s2s, mul_assoc, s2m]; congr 1
  --> ⊢ dot NO (co (VP w f)) (co (VP v g)) = S2 NO fun p q => (∑ r ∈ range NO, oV w p r * oV v q r) * (co f p * co g q)
  simp only [dot, VP_co, sum_mul_sum]; simp only [S2, sum_mul]; rw [sum_comm]; refine sc fun _ _ => ?_; rw [sum_comm]; /-> x✝ : x✝¹ < NO  ⊢ ∑ y ∈ range NO, ∑ x ∈ range NO, co f x✝¹ * oV w x✝¹ x * (co g y * oV v y x) = ∑ x ∈ range NO, ∑ i ∈ range NO, oV w x✝¹ i * oV v x i * (co f x✝¹ * co g x) -/ sring
theorem two_state (O : Orb.Facts) {k e} (h : ∀ a : ℕ, a < 2 → ∀ b : ℕ, b < 2 → psd 6 fun i j => fsix k e a b i j) (u : ℕ → Space → ℝ) (hu : ∀ s, Trial (u s)) :
    0 ≤ ∑ s ∈ range 2, ∑ t ∈ range 2, (fc0 k e s t * (∫ x, u s x * u t x) + ∑ w ∈ range 2, fcw k e w s t * (∫ x, VV w x * u s x * u t x) + BL (fK k e s t) (u s) (u t)) := by
  have A (q : ℕ → Space → ℝ) (r : ℕ → ℕ → Space → ℝ) (tq : ∀ s, Trial (q s)) (tr : ∀ w s, Trial (r w s)) : 0 ≤ ∑ s ∈ range 2, ∑ t ∈ range 2, (fc0 k e s t * (∫ x, q s x * q t x) + ∑ w ∈ range 2, fcw k e w s t * ((∫ x, VV w x * q s x * q t x) + (∫ x, r w s x * q t x) + ∫ x, r w t x * q s x) + ∑ w ∈ range 2, ∑ v ∈ range 2, fdm k e (2*w+s) (2*v+t) * ∫ x, r w s x * r v t x) := by
    suffices 0 ≤ ∫ x, ∑ s ∈ range 2, ∑ t ∈ range 2, (fc0 k e s t * (q s x * q t x) + ∑ w ∈ range 2, fcw k e w s t * (VV w x * q s x * q t x + r w s x * q t x + r w t x * q s x) + ∑ w ∈ range 2, ∑ v ∈ range 2, fdm k e (2*w+s) (2*v+t) * (r w s x * r v t x)) by splitI at this; /-> this : 0 ≤ ∑ x ∈ range 2, ∑ x_1 ∈ range 2, ((fc0 k e x x_1 * ∫ (a : Space), q x a * q x_1 a) + ∑ x_2 ∈ range 2, fcw k e x_2 x x_1 * (((∫ (a : Space), VV x_2 a * q x a * q x_1 a) + ∫ (a : Space), r x_2 x a * q x_1 a) + ∫ (a : Space), r x_2 x_1 a * q x a) + ∑ x_2 ∈ range 2, ∑ x_3 ∈ range 2, fdm k e (2 * x_2 + x) (2 * x_3 + x_1) * ∫ (a : Space), r x_2 x a * r x_3 x_1 a) -/ exact this
    refine integral_nonneg fun x => ?_
    --> x : Space
    --> ⊢ 0 x ≤ ∑ s ∈ range 2, ∑ t ∈ range 2, (fc0 k e s t * (q s x * q t x) + ∑ w ∈ range 2, fcw k e w s t * (VV w x * q s x * q t x + r w s x * q t x + r w t x * q s x) + ∑ w ∈ range 2, ∑ v ∈ range 2, fdm k e (2 * w + s) (2 * v + t) * (r w s x * r v t x))
    have p (w) (hw : w < 2) (a : ℕ) : 0 ≤ if a = 0 then 1 - VV w x else VV w x := by have := VW_le (ve w) x; rw [VV_eq hw]; /-> this : 0 ≤ VW (ve w) x ∧ VW (ve w) x ≤ 1  ⊢ 0 ≤ if a = 0 then 1 - VW (ve w) x else VW (ve w) x -/ split_ifs <;> linarith
    have := sl fun a ha => sl fun b hb => mul_nonneg (mul_nonneg (p 0 (by omega) a) (p 1 (by omega) b)) (h a ha b hb fun i => if i < 2 then q i x else r ((i-2)/2) (i%2) x)
    --> this : ∑ i ∈ range 2, ∑ i ∈ range 2, 0 ≤ ∑ i ∈ range 2, ∑ i_1 ∈ range 2, ((if i = 0 then 1 - VV 0 x else VV 0 x) * if i_1 = 0 then 1 - VV 1 x else VV 1 x) * ∑ i_2 ∈ range 6, ∑ j ∈ range 6, (if i_2 < 2 then q i_2 x else r ((i_2 - 2) / 2) (i_2 % 2) x) * (fun i_3 j => fsix k e (↑i) (↑i_1) i_3 j) i_2 j * if j < 2 then q j x else r ((j - 2) / 2) (j % 2) x
    simp [sum_range_succ, fsix] at this ⊢; linarith
  refine (A _ _ (fun s => QJ_t (hu s)) fun w s => QJ_t (VP_t w (u s))).trans_eq (sc fun s _ => sc fun t _ => ?_)
  --> s : ℕ;  x✝¹ : s < 2;  t : ℕ;  x✝ : t < 2
  --> ⊢ (fc0 k e s t * ∫ (x : Space), QJ (u s) x * QJ (u t) x) + ∑ w ∈ range 2, fcw k e w s t * (((∫ (x : Space), VV w x * QJ (u s) x * QJ (u t) x) + ∫ (x : Space), QJ (VP w (u s)) x * QJ (u t) x) + ∫ (x : Space), QJ (VP w (u t)) x * QJ (u s) x) + ∑ w ∈ range 2, ∑ v ∈ range 2, fdm k e (2 * w + s) (2 * v + t) * ∫ (x : Space), QJ (VP w (u s)) x * QJ (VP v (u t)) x = … + BL (fK k e s t) (u s) (u t)
  have a := hu s; have b := hu t; generalize u s = f at *; generalize u t = g at *
  --> f : Space → ℝ;  a : Trial f;  g : Space → ℝ;  b : Trial g  ⊢ (long)
  have B (w) : (∫ x, VV w x * QJ f x * QJ g x) + (∫ x, QJ (VP w f) x * QJ g x) + ∫ x, QJ (VP w g) x * QJ f x = (∫ x, VV w x * f x * g x) - BL (oV w) f g := by
    rw [QJ_in O (VP_t _ _) a, QJ_in O (VP_t _ _) b, ← VP_in]; simp only [QJ, VP]
    --> ⊢ ((∫ (x : Space), VV w x * (f x - PJ f x) * (g x - PJ g x)) + ∫ (x : Space), VV w x * PJ f x * (g x - PJ g x)) + ∫ (x : Space), VV w x * PJ g x * (f x - PJ f x) = (∫ (x : Space), VV w x * f x * g x) - ∫ (x : Space), VV w x * PJ f x * PJ g x
    rw [← integral_add (by fun_prop) (by fun_prop), ← integral_add (by fun_prop) (by fun_prop), ← integral_sub (by fun_prop) (by fun_prop)]; /-> ⊢ ∫ (a : Space), VV w a * (f a - PJ f a) * (g a - PJ g a) + VV w a * PJ f a * (g a - PJ g a) + VV w a * PJ g a * (f a - PJ f a) = ∫ (a : Space), VV w a * f a * g a - VV w a * PJ f a * PJ g a -/ exact ic fun _ => by ring
  simp only [B]; simp (disch := omega) only [sum_range_succ, sum_range_zero, zero_add, RR_in O]
  rw [QJ_QJ O a b]; simp only [BL, fK, sum_range_succ, sum_range_zero, zero_add, add_mul, sub_mul, mul_assoc, s2a, s2s, s2m, s2k, dot]; ring
def v2 (x : Space) := ∑ c ∈ range 3, zch c * (softCoulomb (1/√102.2) ‖x - ax (nuc c)‖ - 1/‖x - ax (nuc c)‖) - 0.13 * (VV 0 x + VV 1 x)
theorem v2_w : Weight v2 := by
  have h (f : ℕ → Space → ℝ) (hf : ∀ j, Weight (f j)) : Weight fun x => ∑ c ∈ range 3, zch c * (f c x - 1/‖x - ax (nuc c)‖) - 0.13 * (VV 0 x + VV 1 x) := by fun_prop
  exact h _ fun c => (soft_slow (by positivity) (by fun_prop)).weight
theorem one2 (O : Orb.Facts) (P : Pot.Facts) (H : One.Facts) {f} (hf : Test f) : 0.999952 * BL hO f f ≤ form₁ v2 f f + 0.0350006 * ∫ x, f x^2 := by
  have a := one_body O P H hf.trial
  --> a : (quad NO hO fun p => ∫ (x : Space), orb p x * f x) ≤ form₁ (vo 1) f f
  rw [show quad NO hO _ = BL hO f f by unfold quad BL S2 co; sring] at a
  --> a : BL hO f f ≤ form₁ (vo 1) f f
  have w := v2_w
  --> w : Weight v2
  have b : ∫ x, 0.999952 * (vo 1 x * f x^2) ≤ ∫ x, (v2 x * f x^2 + 0.0350006 * f x^2 + ∑ c ∈ range 3, 0.000001 * zch c * (1/‖x - ax (nuc c)‖^2 * f x^2)) := by
    refine integral_mono_ae (by fun_prop) (by fun_prop) ?_
    --> ⊢ (fun x => 0.999952 * (vo 1 x * f x ^ 2)) ≤ᵐ[volume] fun x => …
    filter_upwards [ae_all_iff.2 fun c => volume.ae_ne (ax (nuc c))] with x hx
    --> x : Space;  hx : ∀ (i : ℕ), x ≠ ax (nuc i)  ⊢ 0.999952 * (vo 1 x * f x ^ 2) ≤ …
    have h (c) := mul_le_mul_of_nonneg_right (coul_le P (norm_sub_pos_iff.2 (hx c))) (sq_nonneg (f x))
    --> h : ∀ (c : ℕ), 1 / ‖x - ax (nuc c)‖ * f x ^ 2 ≤ (softCoulomb (1 / √102.2) ‖x - ax (nuc c)‖ + wsum ‖x - ax (nuc c)‖ + 1e-6 * (1 / ‖x - ax (nuc c)‖ ^ 2) + 1e-7) * f x ^ 2
    have e0 : VV 0 x = gs 0.1 (nuc 2) x := by simp [VV, vg, ve, nuc]
    have e1 : VV 1 x = gs 0.1 (nuc 1) x := by simp [VV, vg, ve, nuc]
    simp only [vo_eq, v2, e0, e1, show ncn 1 = 3 from rfl, sum_range_succ, sum_range_zero, kap, zch, Nat.reduceEqDiff, reduceIte, one_ne_zero]
    have h0 := h 0; have h1 := h 1; have h2 := h 2
    --> h0 : 1 / ‖x - ax (nuc 0)‖ * f x ^ 2 ≤ (softCoulomb (1 / √102.2) ‖x - ax (nuc 0)‖ + wsum ‖x - ax (nuc 0)‖ + 1e-6 * (1 / ‖x - ax (nuc 0)‖ ^ 2) + 1e-7) * f x ^ 2
    --> h1 : 1 / ‖x - ax (nuc 1)‖ * f x ^ 2 ≤ (softCoulomb (1 / √102.2) ‖x - ax (nuc 1)‖ + wsum ‖x - ax (nuc 1)‖ + 1e-6 * (1 / ‖x - ax (nuc 1)‖ ^ 2) + 1e-7) * f x ^ 2
    --> h2 : 1 / ‖x - ax (nuc 2)‖ * f x ^ 2 ≤ (softCoulomb (1 / √102.2) ‖x - ax (nuc 2)‖ + wsum ‖x - ax (nuc 2)‖ + 1e-6 * (1 / ‖x - ax (nuc 2)‖ ^ 2) + 1e-7) * f x ^ 2
    --> ⊢ (long)
    simp only [div_eq_mul_inv _ (0.999952:ℝ), show (0.999952:ℝ)⁻¹ = 1000000/999952 by norm_num]
    linarith [sq_nonneg (f x)]
  splitI at b
  --> b : 0.999952 * ∫ (a : Space), vo 1 a * f a ^ 2 ≤ ((∫ (a : Space), v2 a * f a ^ 2) + 350006e-7 * ∫ (a : Space), f a ^ 2) + ∑ x ∈ range 3, 1e-6 * zch x * ∫ (a : Space), 1 / ‖a - ax (nuc x)‖ ^ 2 * f a ^ 2
  simp only [sum_range_succ, sum_range_zero, zch, Nat.reduceEqDiff, reduceIte, one_ne_zero] at b
  --> b : … ≤ … + (((0 + 1e-6 * ↑4 * ∫ (a : Space), 1 / ‖a - ax (nuc 0)‖ ^ 2 * f a ^ 2) + 1e-6 * ↑1 * ∫ (a : Space), 1 / ‖a - ax (nuc 1)‖ ^ 2 * f a ^ 2) + 1e-6 * ↑1 * ∫ (a : Space), 1 / ‖a - ax (nuc 2)‖ ^ 2 * f a ^ 2)
  rw [form₁_self w hf.trial]; rw [form₁_self (vo_w 1) hf.trial] at a
  --> a : BL hO f f ≤ (∫ (x : Space), gradSq f x) / 2 + ∫ (x : Space), vo 1 x * f x ^ 2
  --> ⊢ 0.999952 * BL hO f f ≤ ((∫ (x : Space), gradSq f x) / 2 + ∫ (x : Space), v2 x * f x ^ 2) + 350006e-7 * ∫ (x : Space), f x ^ 2
  have h (c) := hardy hf (ax (nuc c))
  --> h : ∀ (c : ℕ), ∫ (x : Space), 1 / ‖x - ax (nuc c)‖ ^ 2 * f x ^ 2 ≤ 4 * ∫ (x : Space), gradSq f x
  linarith [h 0, h 1, h 2]
theorem ax_dist (a b) : ‖ax a - ax b‖^2 = (a-b)^2 := by rw [nsq]; simp [ax]
theorem pot_ge (x : Config 6) : E00 + 0.2100036 + ∑ i, v2 (x i) + 0.13 * (PW (ve 0) x + PW (ve 1) x) + ∑ i, ∑ j ∈ Iio i, SR ‖x i - x j‖ ≤ MOL.potential x := by
  have o := onsager_clouds x (w := fun _ => 50) (by simp) (range 3) zch (fun c => ax (nuc c)) (v := fun _ => 52.2) (by norm_num)
  --> o : ∑ i, (∑ a ∈ range 3, zch a * softCoulomb (1 / √(50 + 52.2)) ‖x i - ax (nuc a)‖ - 1 / √(2 * Real.pi * 50)) - (∑ a ∈ range 3, ∑ b ∈ range 3, zch a * softCoulomb (1 / √(52.2 + 52.2)) ‖ax (nuc a) - ax (nuc b)‖ * zch b) / 2 ≤ ∑ i, ∑ j < i, softCoulomb (1 / √(50 + 50)) ‖x i - x j‖
  simp only [show (50:ℝ) + 52.2 = 102.2 by norm_num, show (52.2:ℝ) + 52.2 = 104.4 by norm_num, show 1/√(50+50) = 0.1 by rw [show (50:ℝ)+50 = 10^2 by norm_num, Real.sqrt_sq] <;> norm_num, softCoulomb_eq_boys (1/√104.4), ax_dist] at o
  --> o : ∑ x_1, (∑ x_2 ∈ range 3, zch x_2 * softCoulomb (1 / √102.2) ‖x x_1 - ax (nuc x_2)‖ - 1 / √(2 * Real.pi * 50)) - (∑ x ∈ range 3, ∑ x_1 ∈ range 3, zch x * (2 * (1 / √104.4) / √Real.pi * boys 0 ((1 / √104.4) ^ 2 * (nuc x - nuc x_1) ^ 2)) * zch x_1) / 2 ≤ ∑ x_1, ∑ x_2 < x_1, softCoulomb 0.1 ‖x x_1 - x x_2‖
  have d (a b : ℝ) : ‖(!₂[0,0,a] : Space) - !₂[0,0,b]‖ = |a-b| := by rw [← Real.sqrt_sq_eq_abs, ← ax_dist, Real.sqrt_sq (norm_nonneg _)]; /-> ⊢ ‖!₂[0, 0, a] - !₂[0, 0, b]‖ = ‖ax a - ax b‖ -/ rfl
  have r : nuclearRepulsion nuclei = 8/2.507 + 1/5.014 := by simp only [nuclearRepulsion, nuclei, List.map, d]; /-> ⊢ [1 * 4 / |-2.507 - 0|, 1 * 1 / |-2.507 - 2.507|].sum + ([4 * 1 / |0 - 2.507|].sum + ([].sum + 0)) = 8 / 2.507 + 1 / 5.014 -/ norm_num
  have n (y : Space) : (nuclei.map fun n => n.1 / ‖y - n.2‖).sum = ∑ c ∈ range 3, zch c * (1/‖y - ax (nuc c)‖) := by simp [nuclei, sum_range_succ, zch, nuc, ax]; /-> ⊢ ‖y - !₂[0, 0, -2.507]‖⁻¹ + (4 / ‖y - !₂[0, 0, 0]‖ + ‖y - !₂[0, 0, 2.507]‖⁻¹) = 4 * ‖y - !₂[0, 0, 0]‖⁻¹ + ‖y - !₂[0, 0, 2.507]‖⁻¹ + ‖y - !₂[0, 0, -2.507]‖⁻¹ -/ ring
  have c : ∑ i : Fin 6, ∑ _j ∈ Iio i, (0.001:ℝ) = 0.015 := by simp [Fin.sum_univ_succ]; /-> ⊢ 1e-3 + ((1 + 1) * 1e-3 + ((1 + 1 + 1) * 1e-3 + ((1 + 1 + 1 + 1) * 1e-3 + (1 + 1 + 1 + 1 + 1) * 1e-3))) = 15e-3 -/ norm_num
  simp only [molecule, coulomb, r, n, E00, v2, SR, PW, ← VV_eq (w := 0) (by omega), ← VV_eq (w := 1) (by omega), mul_sub, sum_add_distrib, sum_sub_distrib, c, ← mul_sum] at o ⊢
  --> o : ∑ x_1, … - ∑ x, 1 / √(2 * Real.pi * 50) - … ≤ …  ⊢ (long)
  simp only [sum_const, card_univ, Fintype.card_fin, nsmul_eq_mul] at o; push_cast at o
  --> o : … - 6 * (1 / √(2 * Real.pi * 50)) - … ≤ …  ⊢ (long)
  simp only [div_eq_mul_inv] at o ⊢; /-> o : ∑ x_1, ∑ x_2 ∈ range 3, zch x_2 * softCoulomb (1 * (√102.2)⁻¹) ‖x x_1 - ax (nuc x_2)‖ - 6 * (1 * (√(2 * Real.pi * 50))⁻¹) - (∑ x ∈ range 3, ∑ x_1 ∈ range 3, zch x * (2 * (1 * (√104.4)⁻¹) * (√Real.pi)⁻¹ * boys 0 ((1 * (√104.4)⁻¹) ^ 2 * (nuc x - nuc x_1) ^ 2)) * zch x_1) * 2⁻¹ ≤ …  ⊢ (long) -/ linarith
structure All : Prop where
  o : Orb.Facts
  p : Pot.Facts
  e : Eri.Facts
  n : One.Facts
  r : Pair.Facts
def GA (A : All) (M : ℕ → ℕ → ℝ) (f g : TP) := S2 NO fun p q => M p q * (CR A.o).g (em f) (em g) p q
theorem energy_ge (A : All) {e} (he : e < 2) (f : TP) : E00 * II f f + 0.999952 * GA A hO f f + 0.13 * (WW (ve 0) f f + WW (ve 1) f f) + (S4 NO fun a b c d => N1 e a b c d * (CR A.o).G (em f) a b c d) ≤ MOL.energy f.1 := by
  have t := f.2.1; have tr := (tt f).rapid
  --> t : Test ↑f;  tr : Rapid ↑f
  have a (i) := lift₁ (t := range NO) (M := fun p q => -0.999952 * hO p q) (e := -0.0350006) (f := orb) t i v2_w (fun _ _ => by fun_prop) fun u hu => by
    --> i : Fin 6;  u : Space → ℝ;  hu : Test u
    --> ⊢ -350006e-7 * ∫ (y : Space), u y ^ 2 ≤ form₁ v2 u u + ∑ a ∈ range NO, ∑ b ∈ range NO, -0.999952 * hO a b * ((∫ (y : Space), orb a y * u y) * ∫ (y : Space), orb b y * u y)
    have := one2 A.o A.p A.n hu; simp only [BL, S2, co] at this; simp only [mul_assoc, ← mul_sum]; /-> this : 0.999952 * ∑ p ∈ range NO, ∑ q ∈ range NO, hO p q * ((∫ (y : Space), orb p y * u y) * ∫ (y : Space), orb q y * u y) ≤ form₁ v2 u u + 350006e-7 * ∫ (x : Space), u x ^ 2  ⊢ -350006e-7 * ∫ (y : Space), u y ^ 2 ≤ form₁ v2 u u + -0.999952 * ∑ i ∈ range NO, ∑ i_1 ∈ range NO, hO i i_1 * ((∫ (y : Space), orb i y * u y) * ∫ (y : Space), orb i_1 y * u y) -/ linarith
  --> a : ∀ (i : Fin 6), -350006e-7 * ∫ (x : Config 6), ↑f x ^ 2 ≤ ((∫ (x : Config 6), gradSqOf i (↑f) x) / 2 + ∫ (x : Config 6), v2 (x i) * ↑f x ^ 2) + ∑ a ∈ range NO, ∑ b ∈ range NO, -0.999952 * hO a b * rdm₁ (↑f) i (orb a) (orb b)
  have a := sum_le_sum fun i (_ : i ∈ univ) => a i
  --> a : ∑ i, … ≤ ∑ i, (… + …)
  have a' : GA A hO f f = ∑ i, ∑ p ∈ range NO, ∑ q ∈ range NO, hO p q * rdm₁ f.1 i (orb p) (orb q) := by
    rw [← sum_comm_cycle]; refine sc fun p _ => sc fun q _ => ?_
    --> p : ℕ;  x✝¹ : p < NO;  q : ℕ;  x✝ : q < NO
    --> ⊢ (fun p q => hO p q * (CR ⋯).g (em f) (em f) p q) p q = ∑ z, hO p q * rdm₁ (↑f) z (orb p) (orb q)
    simp only [g_hop, mul_sum, rdm₁, FockSpace.hop, mul_left_comm (f.1 _), mul_assoc]
  simp only [mul_assoc, sum_add_distrib, ← mul_sum, ← a'] at a; simp only [sum_const, card_univ, Fintype.card_fin, nsmul_eq_mul] at a
  --> a : -350006e-7 * (↑6 * ∫ (x : Config 6), ↑f x ^ 2) ≤ (∑ x, (∫ (x_1 : Config 6), gradSqOf x (↑f) x_1) / 2 + ∑ x, ∫ (x_1 : Config 6), v2 (x_1 x) * ↑f x_1 ^ 2) + -0.999952 * GA A hO f f
  have b := sl (n := 2) fun s _ => sl (n := 2) fun σ _ => lift_pairs (I := range (NO*NO)) (M := NN e) (f := fun a => orb (a/NO)) (g := fun a => orb (a%NO)) s σ f.2.2 t (SR_w (i := 0) (j := 1) (by decide)) (fun _ _ => ⟨orb_r _, orb_r _⟩) fun u hu _ =>
    le_of_eq_of_le (by unfold quad; sring) (bazley2 A.p A.e A.r he hu)
  --> b : ∑ i ∈ range 2, ∑ i_1 ∈ range 2, ∑ a ∈ range (NO * NO), ∑ b ∈ range (NO * NO), NN e a b * spinRdm₂ 3 (↑f) i i_1 (orb (a / NO)) (orb (a % NO)) (orb (b / NO)) (orb (b % NO)) ≤ ∑ i ∈ range 2, ∑ i_1 ∈ range 2, ∑ i with spin 3 i = i, ∑ j with spin 3 j = i_1 ∧ j ≠ i, ∫ (x : Config 6), SR ‖![x i, x j] 0 - ![x i, x j] 1‖ * ↑f x ^ 2
  rw [← sum_pairs_by_spin] at b
  --> b : … ≤ ∑ i, ∑ j < i, ((∫ (x : Config 6), …) + ∫ (x : Config 6), SR ‖![x j, x i] 0 - ![x j, x i] 1‖ * ↑f x ^ 2)
  have b : 2 * (S4 NO fun a b c d => N1 e a b c d * (CR A.o).G (em f) a b c d) ≤ 2 * ∑ i, ∑ j ∈ Iio i, ∫ x, SR ‖x i - x j‖ * f.1 x^2 := by
    refine le_of_eq_of_le ?_ (b.trans_eq ?_)
    --> ⊢ … = ∑ i ∈ range 2, ∑ i_1 ∈ range 2, ∑ a ∈ range (NO * NO), ∑ b ∈ range (NO * NO), NN e a b * spinRdm₂ 3 (↑f) i i_1 (orb (a / NO)) (orb (a % NO)) (orb (b / NO)) (orb (b % NO))
    · rw [← NN_sum A.r he]; /-> ⊢ ∑ u ∈ range (NO * NO), ∑ v ∈ range (NO * NO), NN e u v * (CR ⋯).G (em f) (u / NO) (u % NO) (v / NO) (v % NO) = … -/ simp only [Car.G, CR, car, em_eq, inner_destroy₂ _ _ f.2.2 tr (orb_r _) (orb_r _) (orb_r _) (orb_r _), sum_range_succ, sum_range_zero, zero_add, mul_add, sum_add_distrib]
    --> ⊢ ∑ i, ∑ j < i, ((∫ (x : Config 6), SR ‖![x i, x j] 0 - ![x i, x j] 1‖ * ↑f x ^ 2) + ∫ (x : Config 6), SR ‖![x j, x i] 0 - ![x j, x i] 1‖ * ↑f x ^ 2) = …
    · simp only [mul_sum]; refine sum_congr rfl fun i _ => sum_congr rfl fun j _ => ?_
      --> i : Fin 6;  x✝¹ : i ∈ univ;  j : Fin 6;  x✝ : j ∈ Iio i
      --> ⊢ (∫ (x : Config 6), SR ‖![x i, x j] 0 - ![x i, x j] 1‖ * ↑f x ^ 2) + ∫ (x : Config 6), SR ‖![x j, x i] 0 - ![x j, x i] 1‖ * ↑f x ^ 2 = 2 * ∫ (x : Config 6), SR ‖x i - x j‖ * ↑f x ^ 2
      simp [norm_sub_rev (_ : Space), two_mul]
  have I {W} (h : Weight W) : Integrable fun x => W x * f.1 x^2 := by fun_prop
  have i1 (i : Fin 6) : Integrable fun x => v2 (x i) * f.1 x^2 := by have := v2_w; /-> this : Weight v2 -/ fun_prop
  have i2 (i j : Fin 6) (h : j ∈ Iio i) := I (SR_w (mem_Iio.1 h).ne')
  --> i2 : ∀ (i j : Fin 6), j ∈ Iio i → Integrable (fun x => SR ‖x i - x j‖ * ↑f x ^ 2) volume
  have i3 := I (PW_w (ve 0)); have i4 := I (PW_w (ve 1))
  --> i3 : Integrable (fun x => PW (ve 0) x * ↑f x ^ 2) volume
  --> i4 : Integrable (fun x => PW (ve 1) x * ↑f x ^ 2) volume
  have i5 (i) := integrable_finsetSum _ (i2 i)
  --> i5 : ∀ (i : Fin 6), Integrable (fun a => ∑ i_1 < i, SR ‖a i - a i_1‖ * ↑f a ^ 2) volume
  have i6 := integrable_finsetSum univ fun i _ => i5 i
  --> i6 : Integrable (fun a => ∑ i, ∑ i_1 < i, SR ‖a i - a i_1‖ * ↑f a ^ 2) volume
  have i7 := integrable_finsetSum univ fun i _ => i1 i
  --> i7 : Integrable (fun a => ∑ i, v2 (a i) * ↑f a ^ 2) volume
  have i0 := I (.const (E00 + 0.2100036)); have i8 := (i3.fun_add i4).const_mul 0.13
  --> i0 : Integrable (fun x => (E00 + 0.2100036) * ↑f x ^ 2) volume
  --> i8 : Integrable (fun x => 0.13 * (PW (ve 0) x * ↑f x ^ 2 + PW (ve 1) x * ↑f x ^ 2)) volume
  have c := integral_mono (((i0.fun_add i7).fun_add i8).fun_add i6) (I reg.weight) fun x => by
    --> x : Config 6
    --> ⊢ (E00 + 0.2100036) * ↑f x ^ 2 + ∑ i, v2 (x i) * ↑f x ^ 2 + 0.13 * (PW (ve 0) x * ↑f x ^ 2 + PW (ve 1) x * ↑f x ^ 2) + ∑ i, ∑ i_1 < i, SR ‖x i - x i_1‖ * ↑f x ^ 2 ≤ MOL.potential x * ↑f x ^ 2
    simp only [← sum_mul]; /-> ⊢ (E00 + 0.2100036) * ↑f x ^ 2 + (∑ i, v2 (x i)) * ↑f x ^ 2 + … + (∑ i, ∑ i_1 < i, SR ‖x i - x i_1‖) * ↑f x ^ 2 ≤ MOL.potential x * ↑f x ^ 2 -/ linarith [mul_le_mul_of_nonneg_right (pot_ge x) (sq_nonneg (f.1 x))]
  --> c : ∫ (x : Config 6), (E00 + 0.2100036) * ↑f x ^ 2 + ∑ i, v2 (x i) * ↑f x ^ 2 + 0.13 * (PW (ve 0) x * ↑f x ^ 2 + PW (ve 1) x * ↑f x ^ 2) + ∑ i, ∑ i_1 < i, SR ‖x i - x i_1‖ * ↑f x ^ 2 ≤ ∫ (x : Config 6), MOL.potential x * ↑f x ^ 2
  rw [integral_add ((i0.fun_add i7).fun_add i8) i6, integral_add (i0.fun_add i7) i8, integral_add i0 i7, integral_const_mul, integral_const_mul, integral_add i3 i4, integral_finsetSum _ fun i _ => i5 i, integral_finsetSum _ fun i _ => i1 i] at c
  --> c : (((E00 + 0.2100036) * ∫ (a : Config 6), ↑f a ^ 2) + ∑ i, ∫ (a : Config 6), v2 (a i) * ↑f a ^ 2) + 0.13 * ((∫ (a : Config 6), PW (ve 0) a * ↑f a ^ 2) + ∫ (a : Config 6), PW (ve 1) a * ↑f a ^ 2) + ∑ i, ∫ (a : Config 6), ∑ i_1 < i, SR ‖a i - a i_1‖ * ↑f a ^ 2 ≤ …
  simp only [fun i => integral_finsetSum _ (i2 i)] at c
  --> c : … + ∑ x, ∑ i < x, ∫ (a : Config 6), SR ‖a x - a i‖ * ↑f a ^ 2 ≤ …
  rw [energy_eq reg.weight (tt f)]; simp only [II, WW, ← sq, show ∀ i, MOL.mass i = 1 from fun _ => rfl, mul_one]; push_cast at a; /-> a : -350006e-7 * (6 * ∫ (x : Config 6), ↑f x ^ 2) ≤ …  ⊢ ((E00 * ∫ (x : Config 6), ↑f x ^ 2) + 0.999952 * GA A hO f f + 0.13 * ((∫ (x : Config 6), PW (ve 0) x * ↑f x ^ 2) + ∫ (x : Config 6), PW (ve 1) x * ↑f x ^ 2) + …) ≤ ∑ x, (∫ (x_1 : Config 6), gradSqOf x (↑f) x_1) / 2 + ∫ (x : Fin 6 → Space), MOL.potential x * ↑f x ^ 2 -/ linarith
theorem cert_ge (A : All) {e} (he : e < 2) (f g : TP) (z : e = 0 → lam A.o f = 0) (s : ℕ → ℝ) :
    cA0 e * II f f + GA A (cAA e) f f + 0.13 * (WW (ve 0) f f + WW (ve 1) f f) + ∑ j ∈ range 3, (2 * s j * (GA A (fun p q => cXX e j (NO*p+q)) f g + cxc e j * II f g) - s j^2 * II g g) ≤ MOL.energy f.1 - UB * II f f := by
  obtain ⟨n,x0,h⟩ := A.r.1
  --> n : 3 ≤ NO;  x0 : ∀ i < 4, cxx 1 i = 0
  --> h : ∀ e < 2, (psd NO fun p q => cYY e p q) ∧ (psd NO fun p q => cHH e p q) ∧ 0 ≤ coo e ∧ (∀ i < 4, 0 ≤ cxx e i) ∧ ∀ k < 3, ∀ p < NO, ∀ q < NO, omu p = omu q ∨ cXX e k (NO * p + q) = 0
  obtain ⟨y,h,o,x,-⟩ := h e he
  --> y : psd NO fun p q => cYY e p q;  h : psd NO fun p q => cHH e p q;  o : 0 ≤ coo e
  --> x : ∀ i < 4, 0 ≤ cxx e i
  have a : _ ≤ cB0 e * _ + GA A (cBB e) f f + S4 NO fun a b c d => N1 e a b c d * (CR A.o).G (em f) a b c d :=
    (CR A.o).cert (em f) (X := cXX e) (GS := GS e) (xc := cxc e) (GZ_psd A.r (2*e)) (GZ_psd A.r (2*e+1)) y h o x n (em_N _ _) (by interval_cases e; exacts [.inl (lam_kill _ _ (z rfl)), .inr x0]) fun _ _ => rfl
  --> a : ∑ k ∈ range 3, Car.nq ((CR ⋯).EX (em f) (cXX e k) (cxc e k)) ≤ cB0 e * ⟪em f, em f⟫ + GA A (cBB e) f f + S4 NO fun a b c d => N1 e a b c d * (CR ⋯).G (em f) a b c d
  have b := energy_ge A he f
  --> b : (E00 * II f f + 0.999952 * GA A hO f f + 0.13 * (WW (ve 0) f f + WW (ve 1) f f) + S4 NO fun a b c d => N1 e a b c d * (CR ⋯).G (em f) a b c d) ≤ MOL.energy ↑f
  have c (j) (_ : j < 3) : 2 * s j * (GA A (fun p q => cXX e j (NO*p+q)) f g + cxc e j * II f g) - s j^2 * II g g ≤ Car.nq ((CR A.o).EX (em f) (cXX e j) (cxc e j)) := by
    have := real_inner_self_nonneg (x := (CR A.o).EX (em f) (cXX e j) (cxc e j) - s j • em g)
    --> this : 0 ≤ ⟪(CR ⋯).EX (em f) (cXX e j) (cxc e j) - s j • em g, (CR ⋯).EX (em f) (cXX e j) (cxc e j) - s j • em g⟫
    rw [real_inner_sub_sub_self] at this; simp only [real_inner_smul_left, real_inner_smul_right, Car.EX_in _ _ (em g), em_in] at this
    --> this : 0 ≤ ⟪…, …⟫ - 2 * (s j * ((S2 NO fun p q => cXX e j (NO * p + q) * (CR ⋯).g (em f) (em g) p q) + cxc e j * II f g)) + s j * (s j * II g g)
    unfold GA Car.nq; /-> ⊢ 2 * s j * ((S2 NO fun p q => (fun p q => cXX e j (NO * p + q)) p q * (CR ⋯).g (em f) (em g) p q) + cxc e j * II f g) - s j ^ 2 * II g g ≤ ⟪(CR ⋯).EX (em f) (cXX e j) (cxc e j), (CR ⋯).EX (em f) (cXX e j) (cxc e j)⟫ -/ linarith
  have c := sl c
  --> c : ∑ i ∈ range 3, (2 * s i * (GA A (fun p q => cXX e i (NO * p + q)) f g + cxc e i * II f g) - s i ^ 2 * II g g) ≤ ∑ i ∈ range 3, Car.nq ((CR ⋯).EX (em f) (cXX e i) (cxc e i))
  have d : GA A (cAA e) f f = 0.999952 * GA A hO f f - GA A (cBB e) f f := by simp only [GA, cAA, sub_mul, mul_assoc, s2s, s2m]
  rw [em_in] at a; unfold cA0; /-> a : … ≤ cB0 e * II f f + GA A (cBB e) f f + …  ⊢ (E00 - UB - cB0 e) * II f f + GA A (cAA e) f f + … + … ≤ MOL.energy ↑f - UB * II f f -/ linarith
theorem side (A : All) (H : Last.Facts) {k e} (hk : k < nsl) (he : e < 2) (u : ℕ → TP) {v : ℝ} (hv : v ∈ Set.Icc (vsl k) (vsl (k+1))) (z : lam A.o (u 0) = 0)
    (E : MOL.energy (u 1).1 - UB * II (u 1) (u 1) ≤ 0) (w0 : WW (ve 0) (u 1) (u 1) = v * II (u 1) (u 1)) (w1 : WW (ve 1) (u 1) (u 1) = v * II (u 1) (u 1)) :
    0.0001 * II (u 0) (u 0) + 2 * (WW (ve e) (u 0) (u 1) - v * II (u 0) (u 1)) ≤ MOL.energy (u 0).1 - UB * II (u 0) (u 0) + CB * II (u 1) (u 1) + (1-2*e) * GA A (fO k) (u 1) (u 1) := by
  obtain ⟨kp, six, hP, hQ⟩ := H.2.1 k hk e he
  --> kp : 0 ≤ fkp k;  six : ∀ a < 2, ∀ b < 2, psd 6 fun i j => fsix k e (↑a) (↑b) i j
  --> hP : psd (2 * NO) fun a b => fP k e (a / NO) (a % NO) (b / NO) (b % NO)
  --> hQ : ∀ a < 2, psd 2 fun s t => fQ k e (vsl (k + a)) s t
  have L := LF.sum (n := 2) fun s _ => LF.sum (n := 2) fun t _ => (((LF0 (u s) (u t)).mul (fc0 k e s t)).add (LF.sum (n := 2) fun w hw => (LF1 hw (u s) (u t)).mul (fcw k e w s t))).add
    (LF.sum (n := NO) fun p _ => LF.sum (n := NO) fun q _ => (LF2 A.o (u s) (u t) p q).mul (fK k e s t p q))
  have a : 0 ≤ ∑ s ∈ range 2, ∑ t ∈ range 2, (fc0 k e s t * (6 * II (u s) (u t)) + ∑ w ∈ range 2, fcw k e w s t * WW (ve w) (u s) (u t) + GA A (fK k e s t) (u s) (u t)) :=
    le_of_le_of_eq (sum_nonneg fun i _ => integral_nonneg fun x => two_state A.o six (fun s => cut (u s) i x) fun _ => cut_t _ _ _) L.2
  clear L
  have b : 0 ≤ ∑ s ∈ range 2, ∑ t ∈ range 2, GA A (fun p q => fP k e s p t q) (u s) (u t) := by
    have h (σ) := (Fock.sum_inner_nonneg hP fun a => (CR A.o).a σ (a%NO) (em (u (a/NO)))).trans_eq (by
      --> σ : ℕ
      --> ⊢ ∑ i ∈ range (2 * NO), ∑ j ∈ range (2 * NO), fP k e (i / NO) (i % NO) (j / NO) (j % NO) * ⟪((CR ⋯).a σ (i % NO)) (em (u (i / NO))), ((CR ⋯).a σ (j % NO)) (em (u (j / NO)))⟫ = ?m.403 σ
      simpa only [one_mul] using flat2 2 NO (fun _ _ => 1) fun s p t q => fP k e s p t q * ⟪(CR A.o).a σ p (em (u s)), (CR A.o).a σ q (em (u t))⟫)
    --> h : ∀ (σ : ℕ), 0 ≤ ∑ x ∈ range 2, ∑ x_1 ∈ range NO, ∑ x_2 ∈ range 2, ∑ x_3 ∈ range NO, fP k e x x_1 x_2 x_3 * ⟪((CR ⋯).a σ x_1) (em (u x)), ((CR ⋯).a σ x_3) (em (u x_2))⟫
    have h := add_nonneg (h 0) (h 1)
    --> h : 0 ≤ ∑ x ∈ range 2, ∑ x_1 ∈ range NO, ∑ x_2 ∈ range 2, ∑ x_3 ∈ range NO, fP k e x x_1 x_2 x_3 * ⟪((CR ⋯).a 0 x_1) (em (u x)), ((CR ⋯).a 0 x_3) (em (u x_2))⟫ + ∑ x ∈ range 2, ∑ x_1 ∈ range NO, ∑ x_2 ∈ range 2, ∑ x_3 ∈ range NO, fP k e x x_1 x_2 x_3 * ⟪((CR ⋯).a 1 x_1) (em (u x)), ((CR ⋯).a 1 x_3) (em (u x_2))⟫
    simp only [GA, S2, Car.g, sum_range_succ, sum_range_zero, zero_add, mul_add, sum_add_distrib] at h ⊢; linarith
  have c : 0 ≤ ∑ s ∈ range 2, ∑ t ∈ range 2, ((∑ p ∈ range NO, fZ k e (NO*s+p) (NO*t+p)) * (2 * II (u s) (u t)) - GA A (fun p q => fZ k e (NO*s+q) (NO*t+p)) (u s) (u t)) := by
    have h (σ) := (Fock.sum_inner_nonneg (show psd (2*NO) (fZ k e) from psd_gram _ _ _) fun a => (CR A.o).c σ (a%NO) (em (u (a/NO)))).trans_eq (flat2 2 NO _ fun s p t q => ⟪(CR A.o).c σ p (em (u s)), (CR A.o).c σ q (em (u t))⟫)
    --> h : ∀ (σ : ℕ), 0 ≤ ∑ p ∈ range 2, ∑ q ∈ range NO, ∑ r ∈ range 2, ∑ s ∈ range NO, fZ k e (NO * p + q) (NO * r + s) * ⟪((CR ⋯).c σ q) (em (u p)), ((CR ⋯).c σ s) (em (u r))⟫
    refine (add_nonneg (h 0) (h 1)).trans_eq ?_
    --> ⊢ ∑ p ∈ range 2, ∑ q ∈ range NO, ∑ r ∈ range 2, ∑ s ∈ range NO, fZ k e (NO * p + q) (NO * r + s) * ⟪((CR ⋯).c 0 q) (em (u p)), ((CR ⋯).c 0 s) (em (u r))⟫ + ∑ p ∈ range 2, ∑ q ∈ range NO, ∑ r ∈ range 2, ∑ s ∈ range NO, fZ k e (NO * p + q) (NO * r + s) * ⟪((CR ⋯).c 1 q) (em (u p)), ((CR ⋯).c 1 s) (em (u r))⟫ = …
    simp only [← sum_add_distrib]; refine sc fun s _ => ?_; rw [sum_comm]; refine sc fun t _ => ?_
    --> s : ℕ;  x✝¹ : s < 2;  t : ℕ;  x✝ : t < 2
    --> ⊢ ∑ x ∈ range NO, ∑ x_1 ∈ range NO, (fZ k e (NO * s + x) (NO * t + x_1) * ⟪((CR ⋯).c 0 x) (em (u s)), ((CR ⋯).c 0 x_1) (em (u t))⟫ + fZ k e (NO * s + x) (NO * t + x_1) * ⟪((CR ⋯).c 1 x) (em (u s)), ((CR ⋯).c 1 x_1) (em (u t))⟫) = … - …
    rw [sum_mul, GA, S2]; conv_rhs => rw [sum_comm, ← sum_sub_distrib]
    --> ⊢ … = ∑ x ∈ range NO, (fZ k e (NO * s + x) (NO * t + x) * (2 * II (u s) (u t)) - ∑ x_1 ∈ range NO, fZ k e (NO * s + x) (NO * t + x_1) * (CR ⋯).g (em (u s)) (em (u t)) x_1 x)
    refine sc fun p hp => ?_
    --> p : ℕ;  hp : p < NO
    --> ⊢ ∑ x ∈ range NO, (fZ k e (NO * s + p) (NO * t + x) * ⟪((CR ⋯).c 0 p) (em (u s)), ((CR ⋯).c 0 x) (em (u t))⟫ + fZ k e (NO * s + p) (NO * t + x) * ⟪((CR ⋯).c 1 p) (em (u s)), ((CR ⋯).c 1 x) (em (u t))⟫) = fZ k e (NO * s + p) (NO * t + p) * (2 * II (u s) (u t)) - ∑ x ∈ range NO, fZ k e (NO * s + p) (NO * t + x) * (CR ⋯).g (em (u s)) (em (u t)) x p
    rw [← sum_kd hp fun q => fZ k e (NO*s+p) (NO*t+q) * (2 * II (u s) (u t)), ← sum_sub_distrib]; refine sc fun q hq => ?_
    --> q : ℕ;  hq : q < NO
    --> ⊢ fZ k e (NO * s + p) (NO * t + q) * ⟪((CR ⋯).c 0 p) (em (u s)), ((CR ⋯).c 0 q) (em (u t))⟫ + fZ k e (NO * s + p) (NO * t + q) * ⟪((CR ⋯).c 1 p) (em (u s)), ((CR ⋯).c 1 q) (em (u t))⟫ = kd p q * (fZ k e (NO * s + p) (NO * t + q) * (2 * II (u s) (u t))) - fZ k e (NO * s + p) (NO * t + q) * (CR ⋯).g (em (u s)) (em (u t)) q p
    simp only [Car.cc _ _ _ _ _ hp hq, Car.g, sum_range_succ, sum_range_zero, kd_self, em_in]; /-> ⊢ fZ k e (NO * s + p) (NO * t + q) * (1 * kd p q * II (u s) (u t) - ⟪((CR ⋯).a 0 q) (em (u s)), ((CR ⋯).a 0 p) (em (u t))⟫) + fZ k e (NO * s + p) (NO * t + q) * (1 * kd p q * II (u s) (u t) - ⟪((CR ⋯).a 1 q) (em (u s)), ((CR ⋯).a 1 p) (em (u t))⟫) = … - fZ k e (NO * s + p) (NO * t + q) * (0 + ⟪((CR ⋯).a 0 q) (em (u s)), ((CR ⋯).a 0 p) (em (u t))⟫ + ⟪((CR ⋯).a 1 q) (em (u s)), ((CR ⋯).a 1 p) (em (u t))⟫) -/ ring
  have d : 0 ≤ ∑ s ∈ range 2, ∑ t ∈ range 2, fQ k e v s t * II (u s) (u t) := by
    have h0 := Fock.sum_inner_nonneg (hQ 0 (by omega)) fun s => em (u s)
    --> h0 : 0 ≤ ∑ i ∈ range 2, ∑ j ∈ range 2, fQ k e (vsl (k + 0)) i j * ⟪em (u i), em (u j)⟫
    have h1 := Fock.sum_inner_nonneg (hQ 1 (by omega)) fun s => em (u s)
    --> h1 : 0 ≤ ∑ i ∈ range 2, ∑ j ∈ range 2, fQ k e (vsl (k + 1)) i j * ⟪em (u i), em (u j)⟫
    simp [sum_range_succ, fQ, em_in, -inner_self_eq_norm_sq_to_K] at h0 h1 ⊢
    --> h0 : 0 ≤ (fR k e 0 0 + -1e-4) * II (u 0) (u 0) + (fR k e 0 1 + vsl k) * II (u 0) (u 1) + ((fR k e 1 0 + vsl k) * II (u 1) (u 0) + (fR k e 1 1 + (CB - (fnu k e 0 + fnu k e 1) * vsl k)) * II (u 1) (u 1))
    --> h1 : 0 ≤ (fR k e 0 0 + -1e-4) * II (u 0) (u 0) + (fR k e 0 1 + vsl (k + 1)) * II (u 0) (u 1) + ((fR k e 1 0 + vsl (k + 1)) * II (u 1) (u 0) + (fR k e 1 1 + (CB - (fnu k e 0 + fnu k e 1) * vsl (k + 1))) * II (u 1) (u 1))
    --> ⊢ 0 ≤ (fR k e 0 0 + -1e-4) * II (u 0) (u 0) + (fR k e 0 1 + v) * II (u 0) (u 1) + ((fR k e 1 0 + v) * II (u 1) (u 0) + (fR k e 1 1 + (CB - (fnu k e 0 + fnu k e 1) * v)) * II (u 1) (u 1))
    rcases min_le_iff.1 (min_lin hv.1 hv.2 (II (u 0) (u 1) + II (u 1) (u 0) - (fnu k e 0 + fnu k e 1) * II (u 1) (u 1))) with h | h <;> linarith
  have f0 := cert_ge A (e := 0) (by omega) (u 0) (u 1) (fun _ => z) (fss k e 0)
  --> f0 : cA0 0 * II (u 0) (u 0) + GA A (cAA 0) (u 0) (u 0) + 0.13 * (WW (ve 0) (u 0) (u 0) + WW (ve 1) (u 0) (u 0)) + ∑ j ∈ range 3, (2 * fss k e 0 j * (GA A (fun p q => cXX 0 j (NO * p + q)) (u 0) (u 1) + cxc 0 j * II (u 0) (u 1)) - fss k e 0 j ^ 2 * II (u 1) (u 1)) ≤ MOL.energy ↑(u 0) - UB * II (u 0) (u 0)
  have f1 := mul_le_mul_of_nonneg_left ((cert_ge A (e := 1) (by omega) (u 1) (u 0) (by simp) (fss k e 1)).trans E) kp
  --> f1 : fkp k * (cA0 1 * II (u 1) (u 1) + GA A (cAA 1) (u 1) (u 1) + 0.13 * (WW (ve 0) (u 1) (u 1) + WW (ve 1) (u 1) (u 1)) + ∑ j ∈ range 3, (2 * fss k e 1 j * (GA A (fun p q => cXX 1 j (NO * p + q)) (u 1) (u 0) + cxc 1 j * II (u 1) (u 0)) - fss k e 1 j ^ 2 * II (u 0) (u 0))) ≤ fkp k * 0
  have ws (w) : WW w (u 1) (u 0) = WW w (u 0) (u 1) := ic fun _ => by ring
  have we : WW (ve e) (u 0) (u 1) = kd 0 e * WW (ve 0) (u 0) (u 1) + kd 1 e * WW (ve 1) (u 0) (u 1) := by interval_cases e <;> simp
  rw [we]
  --> ⊢ 1e-4 * II (u 0) (u 0) + 2 * (kd 0 e * WW (ve 0) (u 0) (u 1) + kd 1 e * WW (ve 1) (u 0) (u 1) - v * II (u 0) (u 1)) ≤ …
  simp only [GA, fP, fQ, fR, fcw, fwt, sum_range_succ, sum_range_zero, reduceIte, one_ne_zero, zero_ne_one, and_self, and_false, false_and, Nat.reduceSub, zero_add, add_zero, one_mul, ws, w0, w1, II_comm (u 1) (u 0)] at a b c d f0 f1 ⊢
  --> ⊢ … ≤ … + (1 - 2 * ↑e) * S2 NO fun p q => fO k p q * (CR ⋯).g (em (u 1)) (em (u 1)) p q
  simp only [add_mul, sub_mul, mul_assoc, s2a, s2s, s2m] at b
  linarith
theorem final (A : All) (H : Last.Facts) (hU : MOL.groundEnergy < UB) : 0 ≤ quantity ∧ quantity ≤ 2*CB := by
  obtain ⟨n,a,b,c⟩ := H.1
  --> n : 0 < nsl;  a : vsl 0 = 0;  b : vsl nsl = 6;  c : 0 ≤ CB
  have cell {v : ℝ} (p : 0 ≤ v) (q : v ≤ 6) := exists_mesh_cell (x := v) vsl n ⟨by linarith, by linarith⟩
  --> cell : ∀ {v : ℝ}, 0 ≤ v → v ≤ 6 → ∃ i < nsl, v ∈ Set.Icc (vsl i) (vsl (i + 1))
  refine response hU c (lam A.o) (fun f z => ?_) fun ψ f g v p q E w0 w1 zf zg => ?_
  --> f : ↥TP;  z : (lam ⋯) f = 0  ⊢ 1e-4 * II f f ≤ MOL.energy ↑f - UB * II f f
  · obtain ⟨k,hk,hv⟩ := cell le_rfl (by norm_num)
    --> k : ℕ;  hk : k < nsl;  hv : 0 ∈ Set.Icc (vsl k) (vsl (k + 1))
    simpa [II, WW, GA, Car.g, S2] using side A H hk (e := 0) (by omega) (fun s => if s = 0 then f else 0) hv z (by simp [II, Particles.energy, kinetic]) (by simp [WW]) (by simp [WW])
  --> ψ f g : ↥TP;  v : ℝ;  p : 0 ≤ v;  q : v ≤ 6;  E : MOL.energy ↑ψ - UB * II ψ ψ ≤ 0
  --> w0 : WW (-2.507) ψ ψ = v * II ψ ψ;  w1 : WW 2.507 ψ ψ = v * II ψ ψ;  zf : (lam ⋯) f = 0
  --> zg : (lam ⋯) g = 0
  --> ⊢ 2 * (WW (-2.507) f ψ - v * II f ψ) + 2 * (WW 2.507 g ψ - v * II g ψ) ≤ MOL.energy ↑f - UB * II f f + (MOL.energy ↑g - UB * II g g) + 2 * CB * II ψ ψ
  · obtain ⟨k,hk,hv⟩ := cell p q
    --> k : ℕ;  hk : k < nsl;  hv : v ∈ Set.Icc (vsl k) (vsl (k + 1))
    have a := side A H hk (e := 0) (by omega) (fun s => if s = 0 then f else ψ) hv zf E w0 w1
    have b := side A H hk (e := 1) (by omega) (fun s => if s = 0 then g else ψ) hv zg E w0 w1
    have nn (f) : 0 ≤ II f f := integral_nonneg fun _ => mul_self_nonneg _
    simp [ve] at a b; /-> a : 1e-4 * II f f + 2 * (WW (-2.507) f ψ - v * II f ψ) ≤ MOL.energy ↑f - UB * II f f + CB * II ψ ψ + GA A (fO k) ψ ψ;  b : 1e-4 * II g g + 2 * (WW 2.507 g ψ - v * II g ψ) ≤ MOL.energy ↑g - UB * II g g + CB * II ψ ψ + (1 - 2) * GA A (fO k) ψ ψ -/ linarith [nn f, nn g]
end W
end
end

-- Module Up
def Up.Facts : Prop :=
  (∀ «k» : ℕ, «k» < (Numerics.«eK») → (Numerics.psd (6 : ℕ) fun «i» «j» : ℕ => ((Numerics.«eA» «k» «i» «j») - (if («i» = «j») then (0.001 : ℝ) else (0 : ℝ))))) ∧
  (((∑ «k» ∈ Finset.range (Numerics.«eK»), ((Numerics.«eC» «k») * (((Numerics.«eC» «k») * (Numerics.«eQ» «k» «k»)) + ((2 : ℝ) * (∑ «l» ∈ Finset.range «k», ((Numerics.«eC» «l») * (Numerics.«eQ» «k» «l»)))))))) < (0 : ℝ)) ∧
  True
section
noncomputable section
namespace W
set_option maxHeartbeats 200000
open QM Numerics Finset ECG
def QU (f g : Config 6 → ℝ) := form MOL f g - UB * ∫ x, f x * g x
theorem QU_comm (f g) : QU f g = QU g f := by simp only [QU, form_comm (φ := f), mul_comm]
theorem QU_sum {f : ℕ → Config 6 → ℝ} {g} (n) (c : ℕ → ℝ) (hf : ∀ i < n, Trial (f i)) (hg : Trial g) : QU (fun x => ∑ i ∈ range n, c i * f i x) g = ∑ i ∈ range n, c i * QU (f i) g := by
  unfold QU; rw [form_sum reg.weight _ _ (fun i h => hf i (mem_range.1 h)) hg]; simp only [sum_mul, mul_assoc]
  --> ⊢ ∑ i ∈ range n, c i * form MOL (f i) g - UB * ∫ (x : Config 6), ∑ x_1 ∈ range n, c x_1 * (f x_1 x * g x) = ∑ i ∈ range n, c i * (form MOL (f i) g - UB * ∫ (x : Config 6), f i x * g x)
  rw [integral_finsetSum _ fun i h => Integrable.const_mul (by have := hf i (mem_range.1 h); generalize f i = k at this; fun_prop) _, mul_sum, ← sum_sub_distrib]; simp only [integral_const_mul]; /-> ⊢ ∑ x ∈ range n, (c x * form MOL (f x) g - UB * (c x * ∫ (a : Config 6), f x a * g a)) = … -/ sring
theorem QU_perm (σ : Equiv.Perm (Fin 6)) (f g : Config 6 → ℝ) : QU (fun x => f (x ∘ σ)) (fun x => g (x ∘ σ)) = QU f g := by
  unfold QU; rw [integral_relabel σ fun x => f x * g x]; congr 1; unfold form
  --> ⊢ ∫ (x : Config 6), ∑ i, ∑ k, pd (unitOf i k) (fun x => f (x ∘ ⇑σ)) x * pd (unitOf i k) (fun x => g (x ∘ ⇑σ)) x / (2 * MOL.mass i) + MOL.potential x * ((fun x => f (x ∘ ⇑σ)) x * (fun x => g (x ∘ ⇑σ)) x) = ∫ (x : Config 6), ∑ i, ∑ k, pd (unitOf i k) f x * pd (unitOf i k) g x / (2 * MOL.mass i) + MOL.potential x * (f x * g x)
  conv_rhs => rw [← integral_relabel σ]
  --> ⊢ … = ∫ (x : Config 6), ∑ i, ∑ k, pd (unitOf i k) f (x ∘ ⇑σ) * pd (unitOf i k) g (x ∘ ⇑σ) / (2 * MOL.mass i) + MOL.potential (x ∘ ⇑σ) * (f (x ∘ ⇑σ) * g (x ∘ ⇑σ))
  refine ic fun x => ?_; rw [molecule_potential_comp, ← σ.sum_comp univ _ (by simp)]; simp only [pd_relabel]; /-> x : Config 6  ⊢ ∑ x_1, ∑ x_2, pd (unitOf x_1 x_2) f (x ∘ ⇑σ) * pd (unitOf x_1 x_2) g (x ∘ ⇑σ) / (2 * MOL.mass (σ x_1)) + MOL.potential x * (f (x ∘ ⇑σ) * g (x ∘ ⇑σ)) = … + (molecule 6 3 nuclei).potential x * (f (x ∘ ⇑σ) * g (x ∘ ⇑σ)) -/ rfl
def FL : Equiv.Perm (Fin 6) := Equiv.addRight 3
def sg (e : ℕ) (x : Config 6) := if e = 0 then x else -x
def term (f : Config 6 → ℝ) (e t p : ℕ) (x : Config 6) := f ((sg e x ∘ ⇑(FL^t)) ∘ (spinPerm 6 3 p).symm)
def TT (f : Config 6 → ℝ) (x : Config 6) := ∑ e ∈ range 2, ∑ t ∈ range 2, ∑ p ∈ range 36, qm_perm_sign 6 3 p * term f e t p x
theorem term_t {f} (h : Trial f) (e t p) : Trial (term f e t p) := by
  have P {f : Config 6 → ℝ} (h : Trial f) (σ : Equiv.Perm (Fin 6)) : Trial fun x : Config 6 => f (x ∘ σ) := by
    have L (σ : Fin 6 → Fin 6) : LipschitzWith 1 fun x : Config 6 => x ∘ σ := .of_dist_le_mul fun x y => by simpa using (dist_pi_le_iff (dist_nonneg (x := x) (y := y))).2 fun i => show dist ((x ∘ σ) i) ((y ∘ σ) i) ≤ _ from dist_le_pi_dist x y (σ i)
    exact h.comp (A := fun x : Config 6 => x ∘ σ) (.of_leftInverse (.clm (ContinuousLinearMap.pi fun i => .proj (σ i) : Config 6 →L[ℝ] Config 6)) (L σ.symm) fun x => by ext; /-> x : Config 6;  x✝ : Fin 6;  i✝ : Fin 3  ⊢ (((x ∘ ⇑σ) ∘ ⇑(Equiv.symm σ)) x✝).ofLp i✝ = (x x✝).ofLp i✝ -/ simp)
  have := P (P h (spinPerm 6 3 p).symm) (FL^t)
  --> this : Trial fun x => f ((x ∘ ⇑(FL ^ t)) ∘ ⇑(Equiv.symm (spinPerm 6 3 p)))
  unfold term sg; split_ifs; /-> h✝ : e = 0  ⊢ Trial fun x => f ((x ∘ ⇑(FL ^ t)) ∘ ⇑(Equiv.symm (spinPerm 6 3 p))) -/ exacts [this, this.comp (A := fun x => -x) (.of_leftInverse (by fun_prop) LipschitzWith.id.neg neg_neg)]
theorem TT_t {f} (h : Trial f) : Trial (TT f) := by have := term_t h; unfold TT; generalize term f = g at *; /-> g : ℕ → ℕ → ℕ → Config 6 → ℝ;  this : ∀ (e t p : ℕ), Trial (g e t p)  ⊢ Trial fun x => ∑ e ∈ range 2, ∑ t ∈ range 2, ∑ p ∈ range 36, qm_perm_sign 6 3 p * g e t p x -/ fun_prop
theorem QU_TT {f g} (h : Trial f) (hg : Trial g) : QU (TT f) g = ∑ e ∈ range 2, ∑ t ∈ range 2, ∑ p ∈ range 36, qm_perm_sign 6 3 p * QU (term f e t p) g := by
  have := term_t h; unfold TT; generalize term f = k at *
  --> k : ℕ → ℕ → ℕ → Config 6 → ℝ;  this : ∀ (e t p : ℕ), Trial (k e t p)
  --> ⊢ QU (fun x => ∑ e ∈ range 2, ∑ t ∈ range 2, ∑ p ∈ range 36, qm_perm_sign 6 3 p * k e t p x) g = ∑ e ∈ range 2, ∑ t ∈ range 2, ∑ p ∈ range 36, qm_perm_sign 6 3 p * QU (k e t p) g
  have S (f : ℕ → Config 6 → ℝ) (hf : ∀ i, Trial (f i)) := QU_sum 2 (fun _ => 1) (fun i _ => hf i) hg
  --> S : ∀ (f : ℕ → Config 6 → ℝ), (∀ (i : ℕ), Trial (f i)) → QU (fun x => ∑ i ∈ range 2, 1 * f i x) g = ∑ i ∈ range 2, 1 * QU (f i) g
  simp only [one_mul] at S
  --> S : ∀ (f : ℕ → Config 6 → ℝ), (∀ (i : ℕ), Trial (f i)) → QU (fun x => ∑ x_1 ∈ range 2, f x_1 x) g = ∑ x ∈ range 2, QU (f x) g
  rw [S _ fun _ => by fun_prop]; refine sc fun e _ => ?_
  --> e : ℕ;  x✝ : e < 2  ⊢ QU (fun x => …) g = …
  rw [S _ fun _ => by fun_prop]; /-> ⊢ ∑ x ∈ range 2, QU (fun x_1 => ∑ p ∈ range 36, qm_perm_sign 6 3 p * k e x p x_1) g = … -/ exact sc fun t _ => QU_sum _ _ (fun _ _ => this _ _ _) hg
theorem TT_sym (f) : Pauli 3 (TT f) ∧ (∀ x, TT f (-x) = TT f x) ∧ ∀ x, TT f (x ∘ FL) = TT f x := by
  have e (x) : TT f x = ∑ e ∈ range 2, ∑ t ∈ range 2, antisym 3 f (sg e x ∘ ⇑(FL^t)) := by
    unfold antisym; rw [show qm_perms 6 3 = 36 by decide +kernel]; /-> ⊢ TT f x = ∑ e ∈ range 2, ∑ t ∈ range 2, ∑ p ∈ range 36, qm_perm_sign 6 3 p * f ((sg e x ∘ ⇑(FL ^ t)) ∘ ⇑(Equiv.symm (spinPerm 6 3 p))) -/ rfl
  have P := pauli_antisym 3 f; generalize antisym 3 f = a at *
  --> a : Config 6 → ℝ;  e : ∀ (x : Config 6), TT f x = ∑ e ∈ range 2, ∑ t ∈ range 2, a (sg e x ∘ ⇑(FL ^ t))
  --> P : Pauli 3 a
  have n (x : Config 6) (σ : Fin 6 → Fin 6) : -(x ∘ σ) = (-x) ∘ σ := rfl
  have ff (x : Config 6) : (x ∘ FL) ∘ FL = x := funext fun i => congrArg x (by revert i; /-> x : Config 6  ⊢ ∀ (i : Fin 6), FL (FL i) = i -/ decide)
  simp only [Pauli, e, sum_range_succ, sum_range_zero, sg, if_true, one_ne_zero, if_false, pow_zero, pow_one, Equiv.Perm.coe_one, Function.comp_id, n, ff, neg_neg]
  refine ⟨fun i j h k x => ?_, fun _ => by ring, fun _ => by ring⟩
  --> i j : Fin 6;  h : i ≠ j;  k : ↑i < 3 ↔ ↑j < 3;  x : Fin 6 → Space
  --> ⊢ 0 + (0 + a (x ∘ ⇑(Equiv.swap i j)) + a ((x ∘ ⇑(Equiv.swap i j)) ∘ ⇑FL)) + (0 + a ((-x) ∘ ⇑(Equiv.swap i j)) + a (((-x) ∘ ⇑(Equiv.swap i j)) ∘ ⇑FL)) = -(0 + (0 + a x + a (x ∘ ⇑FL)) + (0 + a (-x) + a ((-x) ∘ ⇑FL)))
  have s (x : Config 6) : (x ∘ Equiv.swap i j) ∘ FL = (x ∘ FL) ∘ Equiv.swap (FL i) (FL j) := funext fun l => congrArg x (by clear h k; revert i j l; /-> x : Config 6  ⊢ ∀ (i j l : Fin 6), (Equiv.swap i j) (FL l) = FL ((Equiv.swap (FL i) (FL j)) l) -/ decide)
  simp only [s, P i j h k, P (FL i) (FL j) (FL.injective.ne h) (by clear s h; revert i j; decide)]; /-> ⊢ 0 + (0 + -a x + -a (x ∘ ⇑FL)) + (0 + -a (-x) + -a ((-x) ∘ ⇑FL)) = … -/ ring
theorem TT_TT {f g} (h : Trial f) (hg : Trial g) : QU (TT f) (TT g) = 144 * QU f (TT g) := by
  rw [QU_TT h (TT_t hg)]
  --> ⊢ ∑ e ∈ range 2, ∑ t ∈ range 2, ∑ p ∈ range 36, qm_perm_sign 6 3 p * QU (term f e t p) (TT g) = 144 * QU f (TT g)
  refine (sc fun e _ => sc fun t ht => sc (g := fun _ => QU f (TT g)) fun p _ => ?_).trans (by simp only [sum_const, card_range, nsmul_eq_mul]; push_cast; /-> ⊢ 2 * (2 * (36 * QU f (TT g))) = 144 * QU f (TT g) -/ ring)
  --> e : ℕ;  x✝¹ : e < 2;  t : ℕ;  ht : t < 2;  p : ℕ;  x✝ : p < 36
  --> ⊢ qm_perm_sign 6 3 p * QU (term f e t p) (TT g) = QU f (TT g)
  obtain ⟨a,b,c⟩ := TT_sym g; generalize TT g = k at *
  --> k : Config 6 → ℝ;  a : Pauli 3 k;  b : ∀ (x : Config 6), k (-x) = k x
  --> c : ∀ (x : Fin 6 → Space), k (x ∘ ⇑FL) = k x  ⊢ qm_perm_sign 6 3 p * QU (term f e t p) k = QU f k
  have A (f : Config 6 → ℝ) : QU (fun x => f (sg e x)) k = QU f k := by
    unfold sg; split_ifs; /-> h✝ : e = 0  ⊢ QU (fun x => f x) k = QU f k -/ rfl
    --> h✝ : ¬e = 0  ⊢ QU (fun x => f (-x)) k = QU f k
    unfold QU; rw [← form_neg f k, ← int_neg fun x => f x * k x]; /-> ⊢ form MOL (fun x => f (-x)) k - UB * ∫ (x : Config 6), (fun x => f (-x)) x * k x = (form MOL (fun x => f (-x)) fun x => k (-x)) - UB * ∫ (x : Config 6), f (-x) * k (-x) -/ simp only [b]
  have B (f : Config 6 → ℝ) : QU (fun x => f (x ∘ ⇑(FL^t))) k = QU f k := by
    interval_cases t; /-> ht : 0 < 2  ⊢ QU (fun x => f (x ∘ ⇑(FL ^ 0))) k = QU f k -/ simp only [pow_zero, Equiv.Perm.coe_one, Function.comp_id]
    --> ht : 1 < 2  ⊢ QU (fun x => f (x ∘ ⇑(FL ^ 1))) k = QU f k
    rw [← QU_perm FL f k]; /-> ⊢ QU (fun x => f (x ∘ ⇑(FL ^ 1))) k = QU (fun x => f (x ∘ ⇑FL)) fun x => k (x ∘ ⇑FL) -/ simp only [c, pow_one]
  rw [show QU (term f e t p) k = QU (fun x => f (x ∘ (spinPerm 6 3 p).symm)) k by unfold term; exact (A fun x => f ((x ∘ ⇑(FL^t)) ∘ (spinPerm 6 3 p).symm)).trans (B fun x => f (x ∘ (spinPerm 6 3 p).symm)), ← QU_perm (spinPerm 6 3 p).symm f k]
  --> ⊢ qm_perm_sign 6 3 p * QU (fun x => f (x ∘ ⇑(Equiv.symm (spinPerm 6 3 p)))) k = QU (fun x => f (x ∘ ⇑(Equiv.symm (spinPerm 6 3 p)))) fun x => k (x ∘ ⇑(Equiv.symm (spinPerm 6 3 p)))
  have (x : Config 6) : k (x ∘ (spinPerm 6 3 p).symm) = qm_perm_sign 6 3 p * k x := by
    have s (n p) : qm_perm_sign n 3 p * qm_perm_sign n 3 p = 1 := by
      induction n generalizing p with
      --> ⊢ qm_perm_sign 0 3 p * qm_perm_sign 0 3 p = 1
      | zero => rw [qm_perm_sign]; /-> ⊢ ((if 0 = 0 then 1 else (if p % qm_choices 0 3 = 0 then 1 else -1) * qm_perm_sign (0 - 1) 3 (p / qm_choices 0 3)) * if 0 = 0 then 1 else (if p % qm_choices 0 3 = 0 then 1 else -1) * qm_perm_sign (0 - 1) 3 (p / qm_choices 0 3)) = 1 -/ simp
      --> ih : ∀ (p : ℕ), qm_perm_sign n 3 p * qm_perm_sign n 3 p = 1
      --> ⊢ qm_perm_sign (n + 1) 3 p * qm_perm_sign (n + 1) 3 p = 1
      | succ n ih => rw [qm_perm_sign]; simp; split_ifs <;> simp [ih]
    have := pauli_spinPerm a p (x ∘ (spinPerm 6 3 p).symm)
    --> this : k ((x ∘ ⇑(Equiv.symm (spinPerm 6 3 p))) ∘ ⇑(spinPerm 6 3 p)) = qm_perm_sign 6 3 p * k (x ∘ ⇑(Equiv.symm (spinPerm 6 3 p)))
    simp only [Function.comp_assoc, Equiv.symm_comp_self, Function.comp_id] at this
    --> this : k x = qm_perm_sign 6 3 p * k (x ∘ ⇑(Equiv.symm (spinPerm 6 3 p)))
    rw [this, ← mul_assoc, s, one_mul]
  simp only [this]; rw [QU_comm, QU_comm _ (fun x => _ * k x)]; simp only [QU, form_const_mul, mul_assoc, integral_const_mul]; /-> ⊢ qm_perm_sign 6 3 p * ((form MOL k fun x => …) - UB * ∫ (x : Config 6), k x * …) = (qm_perm_sign 6 3 p * form MOL k fun x => f …) - UB * (qm_perm_sign 6 3 p * ∫ (a : Config 6), k a * f (a ∘ ⇑(Equiv.symm (spinPerm 6 3 p)))) -/ ring
def zs (s : ℕ → ℝ) (i k : ℕ) := if k = 2 then s i else 0
def eG (k : ℕ) := gauss (square 6 (eA k)) (points 6 (zs (eS k)))
theorem ainv_eq {v} (h : 0 ≤ v) (d) : ainv v d = qm_avg_inv v (d^2) := by
  unfold ainv; split_ifs with e; /-> e : |d| < 1e-9  ⊢ qm_avg_inv v (d ^ 2) = qm_avg_inv v (d ^ 2) -/ rfl
  --> e : ¬|d| < 1e-9  ⊢ erf (|d| / √v) / |d| = qm_avg_inv v (d ^ 2)
  have := softCoulomb_eq_erf (μ := 1/√v) (r := |d|) (by linarith)
  --> this : softCoulomb (1 / √v) |d| = erf (1 / √v * |d|) / |d|
  rw [softCoulomb_eq_boys, div_pow, Real.sq_sqrt h, sq_abs] at this
  --> this : 2 * (1 / √v) / √Real.pi * boys 0 (1 ^ 2 / v * d ^ 2) = erf (1 / √v * |d|) / |d|
  rw [qm_avg_inv, Real.sqrt_mul Real.pi_pos.le]; simp only [one_pow, one_div_mul_eq_div] at this; rw [← this]; /-> this : 2 * (1 / √v) / √Real.pi * boys 0 (d ^ 2 / v) = erf (|d| / √v) / |d|  ⊢ 2 * (1 / √v) / √Real.pi * boys 0 (d ^ 2 / v) = 2 / (√Real.pi * √v) * boys 0 (d ^ 2 / v) -/ ring
theorem ainv_eq' {v} (d) : ainv v d = qm_avg_inv v (d^2) := by
  rcases le_total 0 v with h | h; /-> h : 0 ≤ v -/ exact ainv_eq h d
  --> h : v ≤ 0
  unfold ainv; split_ifs; /-> h✝ : |d| < 1e-9  ⊢ qm_avg_inv v (d ^ 2) = qm_avg_inv v (d ^ 2) -/ rfl
  --> h✝ : ¬|d| < 1e-9  ⊢ erf (|d| / √v) / |d| = qm_avg_inv v (d ^ 2)
  simp [qm_avg_inv, Real.sqrt_mul Real.pi_pos.le, Real.sqrt_eq_zero_of_nonpos h, Numerics.erf]
theorem eel_eq {k l} (a : (square 6 (eA k)).PosDef) (b : (square 6 (eA l)).PosDef) (e) {t} (ht : t < 2) (p) : QU (eG k) (term (eG l) e t p) = eel k l e t p := by
  unfold eel; extract_lets B u A0 R0 A1 R1 A2 R2 A3 R3 A4 R4 A5 R5 A6 bb m w
  --> B : ℕ → ℕ → ℝ;  u : ℕ → ℝ;  A0 : ℕ → ℕ → ℝ;  R0 : ℕ → ℝ;  A1 : ℕ → ℕ → ℝ;  R1 : ℕ → ℝ;  A2 : ℕ → ℕ → ℝ
  --> R2 : ℕ → ℝ;  A3 : ℕ → ℕ → ℝ;  R3 : ℕ → ℝ;  A4 : ℕ → ℕ → ℝ;  R4 : ℕ → ℝ;  A5 : ℕ → ℕ → ℝ;  R5 : ℕ → ℝ
  --> A6 : ℕ → ℕ → ℝ;  bb m w : ℕ → ℝ  ⊢ (long)
  obtain ⟨pB, h⟩ := permute_tables b (σ := spinPerm 6 3 p * FL^t) (q := eP t p) (fun i => by
    --> i : Fin 6  ⊢ ↑((spinPerm 6 3 p * FL ^ t) i) = eP t p ↑i
    rw [Equiv.Perm.mul_apply, spinPerm_val, eP]; congr 1; revert i; interval_cases t <;> decide) (zs (eS l))
  --> pB : (square 6 fun i j => eA l (eP t p i) (eP t p j)).PosDef
  --> h : ∀ (x : Fin 6 → Space), gauss (square 6 (eA l)) (points 6 (zs (eS l))) (x ∘ ⇑(Equiv.symm (spinPerm 6 3 p * FL ^ t))) = gauss (square 6 fun i j => eA l (eP t p i) (eP t p j)) (points 6 fun i => zs (eS l) (eP t p i)) x
  --> ⊢ (long)
  have T : term (eG l) e t p = gauss (square 6 B) (points 6 (zs u)) := by
    ext x
    --> x : Config 6  ⊢ term (eG l) e t p x = gauss (square 6 B) (points 6 (zs u)) x
    refine Eq.trans (congrArg (eG l) (funext fun i => congrArg (sg e x) ?_)) ((h (sg e x)).trans ?_)
    --> i : Fin 6  ⊢ (FL ^ t) ((Equiv.symm (spinPerm 6 3 p)) i) = (Equiv.symm (spinPerm 6 3 p * FL ^ t)) i
    · change (FL^t) _ = (FL^t).symm _; /-> ⊢ (FL ^ t) ((Equiv.symm (spinPerm 6 3 p)) i) = (Equiv.symm (FL ^ t)) ((Equiv.symm (spinPerm 6 3 p)) i) -/ exact Equiv.congr_fun (by interval_cases t <;> decide) _
    --> ⊢ gauss (square 6 fun i j => eA l (eP t p i) (eP t p j)) (points 6 fun i => zs (eS l) (eP t p i)) (sg e x) = …
    by_cases z : e = 0
    --> z : e = 0
    · simp only [sg, u, z, if_true, one_mul]; /-> ⊢ gauss … … x = gauss (square 6 B) (points 6 (zs fun i => eS l (eP t p i))) x -/ rfl
    --> z : ¬e = 0
    · rw [sg, if_neg z]; refine (gauss_comp_isometry (.neg ℝ) _ x).trans ?_
      --> ⊢ gauss … (⇑(LinearIsometryEquiv.neg ℝ).symm ∘ points 6 fun i => zs (eS l) (eP t p i)) x = …
      congr 1; ext i j; simp only [u, z]; /-> i : Fin 6;  j : Fin 3  ⊢ (… i).ofLp j = (points 6 (zs fun i => (if False then 1 else -1.0) * eS l (eP t p i)) i).ofLp j -/ by_cases h : (j:ℕ) = 2 <;> norm_num [points, zs, h]
  have st (k) (X Y : ℕ → ℕ → ℝ) (h : eliminate A0 k = X) (hY : Y = fun i j => if i = k then (if j = k then 1 else -X k j) / X k k else if j = k then X i k * ((if j = k then 1 else -X k j) / X k k) else X i j + X i k * ((if j = k then 1 else -X k j) / X k k)) : eliminate A0 (k+1) = Y := by
    ext i j; simp only [eliminate, h, hY, qm_eliminate]; /-> i j : ℕ  ⊢ (if i = k then (if j = k then 1 else -X k j) / X k k else if j = k then X i k / X k k else X i j - X i k * X k j / X k k) = if i = k then (if j = k then 1 else -X k j) / X k k else if j = k then X i k * ((if j = k then 1 else -X k j) / X k k) else X i j + X i k * ((if j = k then 1 else -X k j) / X k k) -/ split_ifs <;> ring
  have e0 : eliminate A0 0 = A0 := rfl
  have e1 : eliminate A0 1 = _ := st _ _ A1 e0 rfl
  --> e1 : eliminate A0 1 = A1  ⊢ (long)
  have e2 : eliminate A0 2 = _ := st _ _ A2 e1 rfl
  --> e2 : eliminate A0 2 = A2  ⊢ (long)
  have e3 : eliminate A0 3 = _ := st _ _ A3 e2 rfl
  --> e3 : eliminate A0 3 = A3  ⊢ (long)
  have e4 : eliminate A0 4 = _ := st _ _ A4 e3 rfl
  --> e4 : eliminate A0 4 = A4  ⊢ (long)
  have e5 : eliminate A0 5 = _ := st _ _ A5 e4 rfl
  --> e5 : eliminate A0 5 = A5  ⊢ (long)
  have e6 : eliminate A0 6 = _ := st _ _ A6 e5 rfl
  --> e6 : eliminate A0 6 = A6  ⊢ (long)
  have pB : (square 6 B).PosDef := pB
  obtain ⟨i1,i2,i3,i4⟩ := of_tables a pB (zs (eS k)) (zs u) A0 A6 (zs m) rfl e6.symm (by
    --> ⊢ zs m = fun i k_1 => ∑ j ∈ range 6, A6 i j * ∑ l ∈ range 6, (eA k j l * zs (eS k) l k_1 + B j l * zs u l k_1)
    ext i j; unfold zs; split_ifs; rfl; /-> i j : ℕ;  h✝ : ¬j = 2  ⊢ 0 = ∑ x ∈ range 6, A6 i x * ∑ x_1 ∈ range 6, (eA k x x_1 * 0 + B x x_1 * 0) -/ simp)
  --> i1 : (square 6 (eA k) + square 6 B)⁻¹ = square 6 A6
  --> i2 : centre (square 6 (eA k)) (square 6 B) (points 6 (zs (eS k))) (points 6 (zs u)) = points 6 (zs m)
  --> i3 : overlap (square 6 (eA k)) (square 6 B) (points 6 (zs (eS k))) (points 6 (zs u)) = Real.exp (∑ i ∈ range 6, ∑ k_1 ∈ range 3, (zs (eS k) i k_1 - zs u i k_1) * ∑ j ∈ range 6, eA k i j * (zs m j k_1 - zs (eS k) j k_1)) * √(Real.pi ^ 6 / ∏ k ∈ range 6, eliminate A0 k k k) ^ 3
  --> i4 : ∀ (i : Fin 6), kineticRatio (square 6 (eA k)) (square 6 B) (points 6 (zs (eS k))) (points 6 (zs u)) i = 3 * ∑ j ∈ range 6, eA k (↑i) j * ∑ l ∈ range 6, A6 j l * B (↑i) l - 2 * ∑ k_1 ∈ range 3, (∑ j ∈ range 6, eA k (↑i) j * (zs m j k_1 - zs (eS k) j k_1)) ^ 2
  --> ⊢ (long)
  have hw (i) : ∑ j ∈ range 6, eA k i j * (m j - eS k j) = w i := rfl
  clear_value w m bb A6 R5 A5 R4 A4 R3 A3 R2 A2 R1 A1 R0 A0 u B
  rw [T, QU, eG, form_gauss reg.weight a pB, integral_gauss_mul a pB, avg_molecule (a.add pB).inv, i1, i2, mul_comm UB, ← mul_sub, i3]
  have s3 (f : ℕ → ℝ) : ∑ i ∈ range 3, f i = f 0 + f 1 + f 2 := by simp [sum_range_succ]
  have pt (i : Fin 6) : points 6 (zs m) i = !₂[0,0,m i] := by ext j; /-> j : Fin 3  ⊢ (points 6 (zs m) i).ofLp j = !₂[0, 0, m ↑i].ofLp j -/ fin_cases j <;> simp [points, zs]
  have d (a b : ℝ) : ‖(!₂[0,0,a] : Space) - !₂[0,0,b]‖ = |a-b| := by simp [EuclideanSpace.norm_eq, Fin.sum_univ_three, Real.sqrt_sq_eq_abs]
  congr 1
  --> ⊢ Real.exp (∑ i ∈ range 6, ∑ k_1 ∈ range 3, (zs (eS k) i k_1 - zs u i k_1) * ∑ j ∈ range 6, eA k i j * (zs m j k_1 - zs (eS k) j k_1)) * √(Real.pi ^ 6 / ∏ k ∈ range 6, eliminate A0 k k k) ^ 3 = Real.exp (∑ i ∈ range 6, (eS k i - u i) * w i) * √(Real.pi ^ 6 / (A0 0 0 * A1 1 1 * A2 2 2 * A3 3 3 * A4 4 4 * A5 5 5)) ^ 3
  · simp [s3, zs, hw, prod_range_succ, e0, e1, e2, e3, e4, e5]
  congr 2
  --> ⊢ ∑ i, kineticRatio (square 6 (eA k)) (square 6 B) (points 6 (zs (eS k))) (points 6 (zs u)) i / MOL.mass i = ∑ i ∈ range 6, (3 * ∑ j ∈ range 6, eA k i j * ∑ r ∈ range 6, A6 j r * B i r - 2 * w i ^ 2)
  · rw [sum_range]; refine sum_congr rfl fun i _ => ?_
    --> i : Fin 6;  x✝ : i ∈ univ
    --> ⊢ … = 3 * ∑ j ∈ range 6, eA k (↑i) j * ∑ r ∈ range 6, A6 j r * B (↑i) r - 2 * w ↑i ^ 2
    simp [i4, s3, zs, hw, molecule]
  congr 1
  · rw [sum_range]; refine sum_congr rfl fun i _ => ?_
    --> i : Fin 6;  x✝ : i ∈ univ
    --> ⊢ ∑ j < i, qm_avg_inv (square 6 A6 i i - square 6 A6 i j - square 6 A6 j i + square 6 A6 j j) (‖points 6 (zs m) i - points 6 (zs m) j‖ ^ 2) - (List.map (fun n => n.1 * qm_avg_inv (square 6 A6 i i) (‖points 6 (zs m) i - n.2‖ ^ 2)) nuclei).sum = ∑ j ∈ range ↑i, ainv (A6 ↑i ↑i - A6 (↑i) j - A6 j ↑i + A6 j j) (m ↑i - m j) - (ainv (A6 ↑i ↑i) (m ↑i + 2.507) + (4 * ainv (A6 ↑i ↑i) (m ↑i) + ainv (A6 ↑i ↑i) (m ↑i - 2.507)))
    congr 1
    --> ⊢ ∑ j < i, qm_avg_inv (square 6 A6 i i - square 6 A6 i j - square 6 A6 j i + square 6 A6 j j) (‖points 6 (zs m) i - points 6 (zs m) j‖ ^ 2) = ∑ j ∈ range ↑i, ainv (A6 ↑i ↑i - A6 (↑i) j - A6 j ↑i + A6 j j) (m ↑i - m j)
    · rw [← Nat.Iio_eq_range, ← Fin.map_valEmbedding_Iio, sum_map]; /-> ⊢ … = ∑ x < i, ainv (A6 ↑i ↑i - A6 (↑i) (Fin.valEmbedding x) - A6 (Fin.valEmbedding x) ↑i + A6 (Fin.valEmbedding x) (Fin.valEmbedding x)) (m ↑i - m (Fin.valEmbedding x)) -/ simp [pt, d, ainv_eq', square]
    --> ⊢ … = ainv (A6 ↑i ↑i) (m ↑i + 2.507) + …
    · simp only [nuclei, List.map, pt, d]; /-> ⊢ [1 * qm_avg_inv (square 6 A6 i i) (|m ↑i - -2.507| ^ 2), 4 * qm_avg_inv (square 6 A6 i i) (|m ↑i - 0| ^ 2), 1 * qm_avg_inv (square 6 A6 i i) (|m ↑i - 2.507| ^ 2)].sum = … -/ simp [ainv_eq', square]
  --> ⊢ nuclearRepulsion nuclei = 8 / 2.507 + 1 / 5.014
  · simp only [nuclearRepulsion, nuclei, List.map, d]; norm_num
theorem upper (H : Up.Facts) : MOL.groundEnergy < UB := by
  have pd (k) (h : k < eK) := posDef_square (A := eA k) (by norm_num) (fun i _ j _ => by rw [eA, eA, max_comm, min_comm]) (H.1 k h)
  --> pd : ∀ k < eK, (square 6 (eA k)).PosDef
  have tg (k) (h : k < eK) : Trial (eG k) := trial_gauss (pd k h) _
  have q {k l} (a : k < eK) (b : l < eK) : QU (TT (eG k)) (TT (eG l)) = 144 * eQ k l := by
    rw [TT_TT (tg k a) (tg l b), QU_comm, QU_TT (tg l b) (tg k a)]; congr 1
    --> ⊢ ∑ e ∈ range 2, ∑ t ∈ range 2, ∑ p ∈ range 36, qm_perm_sign 6 3 p * QU (term (eG l) e t p) (eG k) = eQ k l
    exact sc fun e _ => sc fun t ht => sc fun p _ => by rw [QU_comm, eel_eq (pd k a) (pd l b) e ht]
  have t : Trial fun x => ∑ k ∈ range eK, eC k * TT (eG k) x := Trial.sum _ fun k h => (TT_t (tg k (mem_range.1 h))).const_mul _
  refine reg.groundEnergy_lt ((smoothable_pauli 3).admits t fun i j a b x => by simp [(TT_sym _).1 i j a b]) ?_
  --> ⊢ (MOL.energy fun x => ∑ k ∈ range eK, eC k * TT (eG k) x) < UB * ∫ (x : Config 6), (∑ k ∈ range eK, eC k * TT (eG k) x) ^ 2
  rw [← form_self, ← sub_neg]; simp only [sq]; change QU _ _ < 0
  --> ⊢ (QU (fun x => ∑ k ∈ range eK, eC k * TT (eG k) x) fun x => ∑ k ∈ range eK, eC k * TT (eG k) x) < 0
  rw [QU_sum _ _ (fun k h => TT_t (tg k h)) t, sc fun k h => by rw [QU_comm, QU_sum _ _ (fun k h => TT_t (tg k h)) (TT_t (tg k h))]]
  --> ⊢ ∑ i ∈ range eK, eC i * ∑ i_1 ∈ range eK, eC i_1 * QU (TT (eG i_1)) (TT (eG i)) < 0
  have key (n) (h : n ≤ eK) : ∑ k ∈ range n, eC k * ∑ l ∈ range n, eC l * QU (TT (eG l)) (TT (eG k)) = 144 * ∑ k ∈ range n, eC k * (eC k * eQ k k + 2 * ∑ l ∈ range k, eC l * eQ k l) := by
    induction n with
    --> h : 0 ≤ eK
    --> ⊢ ∑ k ∈ range 0, eC k * ∑ l ∈ range 0, eC l * QU (TT (eG l)) (TT (eG k)) = 144 * ∑ k ∈ range 0, …
    | zero => simp
    | succ n ih =>
      --> ih : n ≤ eK → ∑ k ∈ range n, eC k * ∑ l ∈ range n, eC l * QU (TT (eG l)) (TT (eG k)) = 144 * ∑ k ∈ range n, eC k * (eC k * eQ k k + 2 * ∑ l ∈ range k, eC l * eQ k l)
      --> h : n + 1 ≤ eK
      --> ⊢ ∑ k ∈ range (n + 1), eC k * ∑ l ∈ range (n + 1), eC l * QU (TT (eG l)) (TT (eG k)) = 144 * ∑ k ∈ range (n + 1), …
      have a := ih (by omega)
      --> a : ∑ k ∈ range n, eC k * ∑ l ∈ range n, eC l * QU (TT (eG l)) (TT (eG k)) = 144 * ∑ k ∈ range n, eC k * (eC k * eQ k k + 2 * ∑ l ∈ range k, eC l * eQ k l)
      have b : ∑ l ∈ range n, eC l * QU (TT (eG n)) (TT (eG l)) = 144 * ∑ l ∈ range n, eC l * eQ n l := by rw [mul_sum]; /-> ⊢ ∑ l ∈ range n, eC l * QU (TT (eG n)) (TT (eG l)) = ∑ i ∈ range n, 144 * (eC i * eQ n i) -/ exact sc fun l _ => by rw [q h (by omega)]; /-> l : ℕ;  x✝ : l < n  ⊢ eC l * (144 * eQ n l) = 144 * (eC l * eQ n l) -/ ring
      simp only [sum_range_succ, mul_add, sum_add_distrib, QU_comm _ (TT (eG n)), mul_left_comm _ (eC n), ← mul_sum, b, q h h] at a ⊢; linarith
  rw [key _ le_rfl]; /-> ⊢ 144 * ∑ k ∈ range eK, eC k * (eC k * eQ k k + 2 * ∑ l ∈ range k, eC l * eQ k l) < 0 -/ linarith [H.2.1]
end W
end
end

-- Module Main
def Main.Facts : Prop :=
  (((2 : ℝ) * (Numerics.«CB»)) < (3.5201 : ℝ)) ∧
  True
theorem Facts.Orb (h : _root_.Facts) : Orb.Facts :=
  ⟨h.1, h.2.1, h.2.2.1, trivial⟩
theorem Facts.Pot (h : _root_.Facts) : Pot.Facts :=
  ⟨h.2.2.2.1, h.2.2.2.2.1, h.2.2.2.2.2.1, trivial⟩
theorem Facts.One (h : _root_.Facts) : One.Facts := …  -- left out, as it's much like another proof
theorem Facts.Eri (h : _root_.Facts) : Eri.Facts :=
  ⟨h.2.2.2.2.2.2.2.2.2.2.2.2.2.1, trivial⟩
theorem Facts.Pair (h : _root_.Facts) : Pair.Facts := …  -- left out, as it's much like another proof
theorem Facts.Last (h : _root_.Facts) : Last.Facts :=
  ⟨h.2.2.2.2.2.2.2.2.2.2.2.2.2.2.2.2.2.2.2.2.2.2.2.2.1, h.2.2.2.2.2.2.2.2.2.2.2.2.2.2.2.2.2.2.2.2.2.2.2.2.2.1, trivial⟩
theorem Facts.Up (h : _root_.Facts) : Up.Facts :=
  ⟨h.2.2.2.2.2.2.2.2.2.2.2.2.2.2.2.2.2.2.2.2.2.2.2.2.2.2.1, h.2.2.2.2.2.2.2.2.2.2.2.2.2.2.2.2.2.2.2.2.2.2.2.2.2.2.2.1, trivial⟩
theorem Facts.Main (h : _root_.Facts) : Main.Facts :=
  ⟨h.2.2.2.2.2.2.2.2.2.2.2.2.2.2.2.2.2.2.2.2.2.2.2.2.2.2.2.2.1, trivial⟩
section
theorem main : Facts → Claim (0) ∧ ¬Claim (3.5201) := fun h => by
  --> ⊢ Claim 0 ∧ ¬Claim 3.5201
  have := W.final ⟨h.Orb, h.Pot, h.Eri, h.One, h.Pair⟩ h.Last (W.upper h.Up)
  --> this : 0 ≤ quantity ∧ quantity ≤ 2 * Numerics.CB
  have b := h.Main.1
  --> b : 2 * Numerics.CB < 3.5201
  exact ⟨this.1, fun c => by unfold Claim at c; /-> c : 3.5201 ≤ quantity  ⊢ False -/ linarith [this.2]⟩
end
```
